# LiHe₃²⁺: spin gap: bounds proved in Lean

## Problem

I want rigorous lower and upper bounds on a spin gap, in hartree, of LiHe₃²⁺ in a three-dimensional arrangement. It is the lowest energy among states with total spin 3/2, minus the lowest among states with total spin 1/2. The Hamiltonian is the nonrelativistic Coulomb one, with fixed point nuclei, and the energy includes their repulsion. The Lean file below gives their positions in bohr.

## Result

The exact value is between 0.540651 and 0.896071. The bounds differ by 40% of the upper one.

## The claim in Lean 4

```lean
import Mathlib

open MeasureTheory

abbrev Space := EuclideanSpace ℝ (Fin 3)

/-- `N` quantum particles: their masses, their potential energy, and a condition on their wave function. -/
structure Particles (N : ℕ) where
  mass : Fin N → ℝ
  potential : (Fin N → Space) → ℝ
  Allowed : ((Fin N → Space) → ℝ) → Prop

def Particles.IsState {N : ℕ} (S : Particles N) (ψ : (Fin N → Space) → ℝ) : Prop :=
  ContDiff ℝ (⊤ : ℕ∞) ψ ∧ HasCompactSupport ψ ∧ S.Allowed ψ ∧ ∫ x, ψ x ^ 2 = 1

noncomputable def kinetic {N : ℕ} (mass : Fin N → ℝ) (ψ : (Fin N → Space) → ℝ)
    (x : Fin N → Space) : ℝ :=
  ∑ i, ∑ k, fderiv ℝ ψ x (Pi.single i (EuclideanSpace.single k 1)) ^ 2 / (2 * mass i)

noncomputable def Particles.energy {N : ℕ} (S : Particles N) (ψ : (Fin N → Space) → ℝ) : ℝ :=
  ∫ x, (kinetic S.mass ψ x + S.potential x * ψ x ^ 2)

noncomputable def Particles.groundEnergy {N : ℕ} (S : Particles N) : ℝ :=
  sInf (S.energy '' {ψ | S.IsState ψ})

/-- The Pauli principle for electrons, of which the first `up` have spin up and the rest spin down. -/
def Pauli {N : ℕ} (up : ℕ) (ψ : (Fin N → Space) → ℝ) : Prop :=
  ∀ i j : Fin N, i ≠ j → (i.val < up ↔ j.val < up) → ∀ x, ψ (x ∘ Equiv.swap i j) = -ψ x

/-- The Coulomb energy of electrons at `x`, among nuclei given as (charge, position). -/
noncomputable def coulomb {N : ℕ} (nuclei : List (ℝ × Space)) (x : Fin N → Space) : ℝ :=
  ∑ i, ((∑ j ∈ Finset.Iio i, 1 / ‖x i - x j‖) - (nuclei.map fun n => n.1 / ‖x i - n.2‖).sum)

/-- The Coulomb repulsion of the nuclei, with each pair counted once. -/
noncomputable def nuclearRepulsion : List (ℝ × Space) → ℝ
  | [] => 0
  | n :: rest => (rest.map fun m => n.1 * m.1 / ‖n.2 - m.2‖).sum + nuclearRepulsion rest

/-- `N` electrons, `up` of them with spin up, among fixed nuclei. -/
noncomputable def molecule (N up : ℕ) (nuclei : List (ℝ × Space)) : Particles N where
  mass _ := 1
  potential x := coulomb nuclei x + nuclearRepulsion nuclei
  Allowed := Pauli up

/-- The same particles, with a further condition on their wave function. -/
def Particles.restrict {N : ℕ} (S : Particles N) (P : ((Fin N → Space) → ℝ) → Prop) : Particles N :=
  { S with Allowed := fun ψ => S.Allowed ψ ∧ P ψ }

/-- The same particles, with `V` added to their potential energy. -/
def Particles.perturb {N : ℕ} (S : Particles N) (V : (Fin N → Space) → ℝ) : Particles N :=
  { S with potential := fun x => S.potential x + V x }

/-- The energy levels, by the min-max principle. They are counted from 0, with multiplicity. -/
noncomputable def Particles.level {N : ℕ} (S : Particles N) (k : ℕ) : ℝ :=
  sInf {E | ∃ ψ : Fin (k + 1) → (Fin N → Space) → ℝ, ∀ c : Fin (k + 1) → ℝ, ∑ a, c a ^ 2 = 1 →
    S.IsState (∑ a, c a • ψ a) ∧ S.energy (∑ a, c a • ψ a) ≤ E}

noncomputable def mean {N : ℕ} (f ψ : (Fin N → Space) → ℝ) : ℝ :=
  ∫ x, f x * ψ x ^ 2

/-- The value of `A` in the ground state, or its least value if there are several: the lower limit of
`A ψ` as the energy of `ψ` tends to the lowest. -/
noncomputable def Particles.groundValue {N : ℕ} (S : Particles N) (A : ((Fin N → Space) → ℝ) → ℝ) : ℝ :=
  sSup {a | ∃ ε > 0, ∀ ψ, S.IsState ψ → S.energy ψ ≤ S.groundEnergy + ε → a ≤ A ψ}

/-- Fock's condition that the spin can't be raised. With `Pauli up`, it makes the total spin exactly `up - N / 2`. -/
def PureSpin {N : ℕ} (up : ℕ) (ψ : (Fin N → Space) → ℝ) : Prop :=
  ∀ j : Fin N, up ≤ j.val → ∀ x, ψ x = ∑ i : Fin N with i.val < up, ψ (x ∘ Equiv.swap i j)

noncomputable def nuclei : List (ℝ × Space) :=
  [(3, !₂[0.073, 0.015, -2.67]), (2, !₂[-0.251, 0.962, 0.308]), (2, !₂[0.174, 1.006, 2.377]),
   (2, !₂[-0.033, -1.99, 1.32])]

noncomputable def reference : Particles 7 :=
  (molecule 7 4 nuclei).restrict fun ψ =>
    PureSpin 4 ψ

noncomputable def states : Particles 7 :=
  (molecule 7 5 nuclei).restrict fun ψ =>
    PureSpin 5 ψ

noncomputable def quantity : ℝ :=
  states.groundEnergy - reference.groundEnergy

def Claim (bound : ℝ) : Prop :=
  bound ≤ quantity
```

## Numerical facts

These assertions were checked in ball arithmetic. The proof assumes them, as the proposition `Facts` about exact real numbers, with their definitions in the namespace `Numerics`. A body of `...` stands for an array in the certificate.

```python
# The t-th derivative of exp(-p x²), divided by exp(-p x²).
def qm_gauss_derivative(t: Nat, p: Real, x: Real) -> Real:
    return 1 if t == 0 else -2 * p * (x if t == 1 else
        x * qm_gauss_derivative(t - 1, p, x) + (t - 1) * qm_gauss_derivative(t - 2, p, x))

# Its coefficient of (-2 p)^n, which is 0 unless n ≤ t ≤ 2 n.
def qm_gauss_coefficient(t: Nat, n: Nat, x: Real) -> Real:
    return 0 if t < n or 2 * n < t else 1 if n == 0 else (
        x * qm_gauss_coefficient(t - 1, n - 1, x) + (t - 1) * qm_gauss_coefficient(t - 2, n - 1, x))

# boys(n, x), given e = exp(-x) and top = boys(n + k, x).
def qm_boys_down(n: Nat, k: Nat, x: Real, e: Real, top: Real) -> Real:
    return top if k == 0 else (2 * x * qm_boys_down(n + 1, k - 1, x, e, top) + e) / (2 * real(n) + 1)

# hermiteCoulomb 0, one value at a time. Tables that share boys among values are much faster.
def qm_hermite_coulomb(p: Real, t: Nat, u: Nat, v: Nat, x: Real, y: Real, z: Real) -> Real:
    s = p * (x ** 2 + y ** 2 + z ** 2)
    e = exp(-s)
    top = boys(t + u + v, s)
    @table(t + u + v + 1)
    def F(n: Nat) -> Real:
        return (-2 * p) ** n * qm_boys_down(n, t + u + v - n, s, e, top)
    return sum(qm_gauss_coefficient(t, i, x) * sum(qm_gauss_coefficient(u, j, y) * sum(
        qm_gauss_coefficient(v, k, z) * F(i + j + k) for k in range(v + 1))
        for j in range(u + 1)) for i in range(t + 1))

bits = 128

def zc(a: Nat, k: Nat) -> Real: ...
def zl(a: Nat) -> Real: ...
def zn(a: Nat) -> Real: ...

isp = 1 / sqrt(pi)

def ercf(x: Real) -> Real:
    s = sqrt(x)
    return erf(s) / s

def bz(x: Real) -> Real:
    return ercf(x) if x > 0.0009765625 else 2 * isp * boys(0, x)

def coul(w: Real, d: Real) -> Real:
    return bz(d / w) / sqrt(w)

def dst(w: Real, d: Real) -> Real:
    x = d / w
    return sqrt(w) * ((x + 0.5) * bz(x) + isp * exp(-x))

@table(4, 3)
def nuc(A: Nat, k: Nat) -> Real:
    return ((0.073 if k == 0 else 0.015 if k == 1 else -2.67) if A == 0 else
            (-0.251 if k == 0 else 0.962 if k == 1 else 0.308) if A == 1 else
            (0.174 if k == 0 else 1.006 if k == 1 else 2.377) if A == 2 else
            (-0.033 if k == 0 else -1.99 if k == 1 else 1.32))

def chg(A: Nat) -> Real:
    return 3 if A == 0 else 2

@table(970)
def ze(a: Nat) -> Real:
    return exp(zl(a))

@table(970, 970)
def pw(a: Nat, b: Nat) -> Real:
    return 1 / (ze(a) + ze(b))

@table(970, 970, 3)
def pc(a: Nat, b: Nat, k: Nat) -> Real:
    return (ze(a) * zc(a, k) + ze(b) * zc(b, k)) * pw(a, b)

def zd(a: Nat, b: Nat) -> Real:
    return (zc(a, 0) - zc(b, 0)) ** 2 + (zc(a, 1) - zc(b, 1)) ** 2 + (zc(a, 2) - zc(b, 2)) ** 2

@table(970, 970)
def mS(a: Nat, b: Nat) -> Real:
    return zn(a) * zn(b) * sqrt(pi * pw(a, b)) ** 3 * exp(-(ze(a) * ze(b) * pw(a, b) * zd(a, b)))

@table(843, 843)
def mT(a: Nat, b: Nat) -> Real:
    m = ze(a) * ze(b) * pw(a, b)
    return m * (3 - 2 * m * zd(a, b)) * mS(a, b)

@table(843)
def zq(a: Nat) -> Real:
    return zn(a) * sqrt(pi * (1 / ze(a))) ** 3

@table(843, 843)
def mI(a: Nat, b: Nat) -> Real:
    return zq(a) * zq(b) * coul(1 / ze(a) + 1 / ze(b), zd(a, b)) / (2 * pi)

def pn(A: Nat, a: Nat, b: Nat) -> Real:
    return (pc(a, b, 0) - nuc(A, 0)) ** 2 + (pc(a, b, 1) - nuc(A, 1)) ** 2 + (pc(a, b, 2) - nuc(A, 2)) ** 2

@table(4, 843, 843)
def mV(A: Nat, a: Nat, b: Nat) -> Real:
    return mS(a, b) * coul(pw(a, b), pn(A, a, b))

@table(4, 843, 843)
def mR(A: Nat, a: Nat, b: Nat) -> Real:
    return mS(a, b) * dst(pw(a, b), pn(A, a, b))

# <ab| r12 |cd>
def r12(a: Nat, b: Nat, c: Nat, d: Nat) -> Real:
    return mS(a, c) * mS(b, d) * dst(pw(a, c) + pw(b, d), (pc(a, c, 0) - pc(b, d, 0)) ** 2 + (pc(a, c, 1) - pc(b, d, 1)) ** 2 + (pc(a, c, 2) - pc(b, d, 2)) ** 2)

def ql(q: Nat) -> Nat: ...
def qk(q: Nat) -> Nat: ...
def qj(q: Nat) -> Nat: ...
def qi(l: Nat, k: Nat, j: Nat) -> Nat: ...
def sbl(l: Nat, b: Nat) -> Real: ...
def sco(l: Nat, j: Nat, b: Nat) -> Real: ...

@table(11, 32)
def sbe(l: Nat, b: Nat) -> Real:
    return exp(sbl(l, b))

def lgf(j: Nat, m: Nat, z: Real, s: Real) -> Real:
    return (prod(2 * real(i) + 1 for i in range(m)) if j == 0 else
            ((2 * real(j) + 2 * m - 1) * z * lgf(j - 1, m, z, s) - (0 if j == 1 else (real(j) + 2 * m - 1) * s * lgf(j - 2, m, z, s))) / j)

def cx(m: Nat, a: Real, b: Real, x: Real, y: Real) -> Real:
    return a if m == 0 else cx(m - 1, a * x - b * y, a * y + b * x, x, y)

def shm(l: Nat, m: Nat, a: Real, b: Real, x: Real, y: Real, z: Real) -> Real:
    return sqrt((2 * real(l) + 1) * factorial(l - m) / ((4.0 if m == 0 else 2.0) * pi * factorial(l + m))) * (lgf(l - m, m, z, x ** 2 + y ** 2 + z ** 2) * cx(m, a, b, x, y))

def sh(l: Nat, k: Nat, x: Real, y: Real, z: Real) -> Real:
    return shm(l, k - l, 1, 0, x, y, z) if l <= k else shm(l, l - k, 0, -1, x, y, z)

def momr(n: Nat, i: Nat, k: Real, b: Real, u: Real, v: Real) -> Real:
    return v if n == 0 else momr(n - 1, i + 1, k, b, (real(i) + 1) * v, (u - k * v) / (2 * b))

def mom(n: Nat, k: Real, b: Real) -> Real:
    return momr(n, 0, k, b, 1, sqrt(pi) / (2 * sqrt(b)) * exp((k / (2 * sqrt(b))) ** 2) * (1 - erf(k / (2 * sqrt(b)))))

def svg(l: Nat, j: Nat, b: Nat) -> Real:
    return sum((2 * 1.15) ** (l + 1) * sqrt(real(factorial(j)) / factorial(j + 2 * l + 1)) * ((-1) ** i * choose(j + (2 * l + 1), i + (2 * l + 1)) / factorial(i)) * (2 * 1.15) ** i * mom(2 * l + 1 + i, 1.15, sbe(l, b)) for i in range(j + 1))

@table(11, 32, 32)
def sgg(l: Nat, a: Nat, b: Nat) -> Real:
    return mom(2 * l + 1, 0, sbe(l, a) + sbe(l, b))

def serr(l: Nat, j: Nat) -> Real:
    return 1 - 2 * sum(sco(l, j, b) * svg(l, j, b) for b in range(32)) + sum(sco(l, j, a) * sum(sco(l, j, b) * sgg(l, a, b) for b in range(32)) for a in range(32))

@table(4, 843, 11, 32)
def sG(A: Nat, a: Nat, l: Nat, b: Nat) -> Real:
    p = ze(a) + sbe(l, b)
    return zn(a) * exp(-(ze(a) * sbe(l, b) / p * ((zc(a, 0) - nuc(A, 0)) ** 2 + (zc(a, 1) - nuc(A, 1)) ** 2 + (zc(a, 2) - nuc(A, 2)) ** 2))) * sqrt(pi / p) ** 3 * (ze(a) / p) ** l

@table(4, 843, 11, 11)
def sR(A: Nat, a: Nat, l: Nat, j: Nat) -> Real:
    return sum(sco(l, j, b) * sG(A, a, l, b) for b in range(32))

@table(4, 843, 11, 21)
def sH(A: Nat, a: Nat, l: Nat, k: Nat) -> Real:
    return sh(l, k, zc(a, 0) - nuc(A, 0), zc(a, 1) - nuc(A, 1), zc(a, 2) - nuc(A, 2)) if k <= 2 * l else 0

@table(4, 506, 843)
def sO(A: Nat, q: Nat, a: Nat) -> Real:
    return sR(A, a, ql(q), qj(q)) * sH(A, a, ql(q), qk(q))

assert all(ql(q) + qj(q) < 11 and qk(q) <= 2 * ql(q) and qi(ql(q), qk(q), qj(q)) == q for q in range(506))
assert all(qi(l, k, j) < 506 and ql(qi(l, k, j)) == l and qk(qi(l, k, j)) == k and qj(qi(l, k, j)) == j for l in range(11) for k in range(2 * l + 1) for j in range(11 - l))
assert sum(serr(ql(q), qj(q)) for q in range(506)) <= 0.000009

def cY(A: Nat, r: Nat, a: Nat) -> Real: ...
def cw(A: Nat, r: Nat) -> Real: ...
def nf() -> Nat: ...
def fP(r: Nat, a: Nat) -> Real: ...
def fT(r: Nat, a: Nat) -> Real: ...
def fY(A: Nat, r: Nat, a: Nat) -> Real: ...
def fk(r: Nat) -> Real: ...

@table(4, 506, 204)
def cO(A: Nat, q: Nat, r: Nat) -> Real:
    return sum(cY(A, r, a) * sO(A, q, a) for a in range(843))

@table(4, 204, 843)
def cR(A: Nat, r: Nat, a: Nat) -> Real:
    return sum(cY(A, r, b) * mR(A, a, b) for b in range(843))

@table(4, 204, 204)
def cM(A: Nat, r: Nat, s: Nat) -> Real:
    return 3.336 * (1.0 if r == s else 0) + 1.003 * sum(cY(A, r, a) * cR(A, s, a) for a in range(843))

@table(4, 506, 204)
def cW(A: Nat, q: Nat, r: Nat) -> Real:
    return cO(A, q, r) * cw(A, r)

@table(4, 506, 204)
def cX(A: Nat, q: Nat, r: Nat) -> Real:
    return 2 * cO(A, q, r) - sum(cM(A, r, s) * cW(A, q, s) for s in range(204))

assert all(psd(506, lambda p, q: (3.336 / (1.058 * (11 - real(ql(p)) - qj(p))) - 1.003 if p == q else 0) + sum(cW(A, p, r) * cX(A, q, r) for r in range(204))) for A in range(4))

@table(4, 843, 204)
def cYt(A: Nat, a: Nat, r: Nat) -> Real:
    return cY(A, r, a)

def Fc0(a: Nat, b: Nat) -> Real:
    return sum(chg(A) / 9 * sum(cYt(A, a, r) * cYt(A, b, r) for r in range(204)) for A in range(4))

@table(843, 843)
def Fc1(a: Nat, b: Nat) -> Real:
    return Fc0(a, b) if b <= a else 0

@table(843, 843)
def Fc(a: Nat, b: Nat) -> Real:
    return Fc1(a, b) if b <= a else Fc1(b, a)

@table(843, 843)
def fH(a: Nat, b: Nat) -> Real:
    return 11.5 * mT(a, b) + 26 * sum(chg(A) * mV(A, a, b) for A in range(4)) + 0.60835 * mS(a, b)

@table(nf(), 843)
def fS(r: Nat, a: Nat) -> Real:
    return sum(fP(r, b) * mS(a, b) for b in range(843))

@table(nf(), 843)
def fF(r: Nat, a: Nat) -> Real:
    return sum(Fc(a, b) * fS(r, b) for b in range(843))

@table(nf(), 843)
def fXP(r: Nat, a: Nat) -> Real:
    return sum(fP(r, b) * fH(a, b) for b in range(843))

@table(nf(), 843)
def fXT(r: Nat, a: Nat) -> Real:
    return 12.5 * sum(fT(r, b) * mI(a, b) for b in range(843)) - 23 * fS(r, a)

@table(4, nf(), 843)
def fXY(A: Nat, r: Nat, a: Nat) -> Real:
    return 25 * sum(fY(A, r, b) * mR(A, a, b) for b in range(843)) - 52 * fS(r, a)

@table(nf(), nf())
def fA(r: Nat, s: Nat) -> Real:
    return (sum(fP(r, a) * fXP(s, a) for a in range(843)) + sum(fT(r, a) * fXT(s, a) for a in range(843)) +
            sum(chg(A) * sum(fY(A, r, a) * fXY(A, s, a) for a in range(843)) for A in range(4)) + sum(fF(r, a) * fS(s, a) for a in range(843)))

assert psd(nf(), lambda r, s: (1 / fk(r) if r == s else 0) - fA(r, s))

@table(843, nf())
def fJ(a: Nat, r: Nat) -> Real:
    return fT(r, a) - sum(chg(A) * fY(A, r, a) for A in range(4)) + 0.60835 * fP(r, a) + fF(r, a)

@table(843, nf())
def fK(a: Nat, r: Nat) -> Real:
    return fk(r) * fJ(a, r)

@table(843, 843)
def Ff1(a: Nat, b: Nat) -> Real:
    return sum(fK(a, r) * fJ(b, r) for r in range(nf())) if b <= a else 0

def Ff(a: Nat, b: Nat) -> Real:
    return (Ff1(a, b) if b <= a else Ff1(b, a)) - Fc(a, b)

def Cv(p: Nat, a: Nat) -> Real: ...
def cu(j: Nat, k: Nat) -> Real: ...
def ipp(I: Nat) -> Nat: ...
def gl(I: Nat) -> Nat: ...
def gia(I: Nat, t: Nat) -> Nat: ...
def gib(I: Nat, t: Nat) -> Nat: ...
def gco(I: Nat, t: Nat) -> Real: ...
def dZs(s: Nat, i: Nat, j: Nat) -> Real: ...
def dCs(s: Nat, i: Nat, j: Nat) -> Real: ...
def dRt(j: Nat, a: Nat, b: Nat) -> Real: ...
def dKs(j: Nat, r: Nat, a: Nat) -> Real: ...
def dKS(r: Nat, a: Nat) -> Real: ...
def dKB(j: Nat, r: Nat, p: Nat) -> Real: ...
def dBi(j: Nat, a: Nat, p: Nat) -> Real: ...

def fpp(I: Nat) -> Nat:
    return ipp(I) % 900

def gta(I: Nat, t: Nat) -> Nat:
    return gia(I, t) % 843

def gtb(I: Nat, t: Nat) -> Nat:
    return gib(I, t) % 843

def sgm(s: Nat) -> Real:
    return 1 if s == 0 else -1

def r12e(e: Nat, a: Nat, b: Nat, c: Nat, d: Nat) -> Real:
    return r12(a, b, c, d) if e == 0 else r12(a, b, d, c)

@table(64, 64, 64, 64)
def vv0(c: Nat, d: Nat, a: Nat, b: Nat) -> Real:
    return r12(a, b, c, d) if c <= a and d <= b and b <= a else 0

def vv1(a: Nat, b: Nat, c: Nat, d: Nat) -> Real:
    return vv0(c, d, a, b) if b <= a else vv0(d, c, b, a)

@table(64, 64, 64, 30)
def hv1(a: Nat, c: Nat, d: Nat, q: Nat) -> Real:
    x = max(a, c)
    y = min(a, c)
    return sum(Cv(q, b) * vv1(x, max(b, d), y, min(b, d)) for b in range(64)) if d <= c else 0

@table(30, 30, 64, 64)
def hv2(p: Nat, q: Nat, c: Nat, d: Nat) -> Real:
    return sum(Cv(p, a) * hv1(a, c, d, q) for a in range(64)) if d <= c else 0

@table(64, 64, 18)
def gvz(c: Nat, d: Nat, I: Nat) -> Real:
    return sum(gco(I, t) * r12(gta(I, t), gtb(I, t), c, d) for t in range(gl(I)))

@table(464, 64, 64, 8)
def uvz(a: Nat, c: Nat, d: Nat, k: Nat) -> Real:
    return r12(843 + k, a, c, d)

@table(2339, 64, 64)
def rzz(i: Nat, c: Nat, d: Nat) -> Real:
    return (((hv2(fpp(i) // 30, fpp(i) % 30, c, d) if d <= c else hv2(fpp(i) % 30, fpp(i) // 30, d, c)) if i < 465 else gvz(c, d, i - 465))
            if i < 483 else sum(cu((i - 483) // 464, k) * uvz((i - 483) % 464, c, d, k) for k in range(8)))

@table(2339, 30, 64)
def rzv(i: Nat, q: Nat, c: Nat) -> Real:
    return sum(Cv(q, d) * rzz(i, c, d) for d in range(64))

@table(2339, 30, 30)
def rvv(i: Nat, p: Nat, q: Nat) -> Real:
    return sum(Cv(p, c) * rzv(i, q, c) for c in range(64))

def rzg(e: Nat, a: Nat, b: Nat, J: Nat) -> Real:
    return sum(gco(J, t) * r12e(e, a, b, gta(J, t), gtb(J, t)) for t in range(gl(J)))

@table(18, 18, 2)
def rgg(I: Nat, J: Nat, e: Nat) -> Real:
    return sum(gco(I, t) * rzg(e, gta(I, t), gtb(I, t), J) for t in range(gl(I))) if J <= I else 0

@table(464, 8, 18, 2)
def rug(a: Nat, k: Nat, J: Nat, e: Nat) -> Real:
    return rzg(e, 843 + k, a, J)

@table(464, 464, 2, 8, 8)
def uu0(a: Nat, b: Nat, e: Nat, k: Nat, l: Nat) -> Real:
    return r12e(e, 843 + k, a, 843 + l, b) if b <= a and (e != 0 or l <= k) else 0

def uu1(a: Nat, b: Nat, e: Nat, k: Nat, l: Nat) -> Real:
    return uu0(a, b, e, k, l) if e != 0 or l <= k else uu0(a, b, e, l, k)

@table(464, 464, 2, 4, 8)
def uu2(a: Nat, b: Nat, e: Nat, m: Nat, k: Nat) -> Real:
    return sum(cu(m, l) * uu1(a, b, e, k, l) for l in range(8)) if b <= a else 0

def uu3(e: Nat, j: Nat, a: Nat, m: Nat, b: Nat) -> Real:
    return sum(cu(j, k) * uu2(a, b, e, m, k) for k in range(8))

def ruu(e: Nat, j: Nat, a: Nat, m: Nat, b: Nat) -> Real:
    return uu3(e, j, a, m, b) if b <= a else uu3(e, m, b, j, a)

def rEE(e: Nat, i: Nat, j: Nat) -> Real:
    return (((rvv(i, fpp(j) // 30, fpp(j) % 30) if e == 0 else rvv(i, fpp(j) % 30, fpp(j) // 30)) if j < 465 else
             rgg(i - 465, j - 465, e) if i < 483 else sum(cu((i - 483) // 464, k) * rug((i - 483) % 464, k, j - 465, e) for k in range(8)))
            if j < 483 else ruu(e, (i - 483) // 464, (i - 483) % 464, (j - 483) // 464, (j - 483) % 464))

def rSS(s: Nat, i: Nat, j: Nat) -> Real:
    return rEE(0, max(i, j), min(i, j)) + sgm(s) * rEE(1, max(i, j), min(i, j))

@table(2, 483, 483)
def rZZ(s: Nat, i: Nat, j: Nat) -> Real:
    return rSS(s, i, j) + dZs(s, max(i, j), min(i, j))

@table(4, 464, 30)
def rt1(j: Nat, a: Nat, p: Nat) -> Real:
    return sum(dRt(j, max(a, b), min(a, b)) * Cv(p, b) for b in range(64))

@table(4, 30, 30)
def rt2(j: Nat, q: Nat, p: Nat) -> Real:
    return sum(Cv(q, a) * rt1(j, a, p) for a in range(64)) / 2

@table(4, 464, 30)
def rt3(j: Nat, a: Nat, p: Nat) -> Real:
    return rt1(j, a, p) + sum(dBi(j, a, q) * rt2(j, q, p) for q in range(30))

@table(464, 464, 4)
def rt4(a: Nat, b: Nat, j: Nat) -> Real:
    return dRt(j, a, b) + sum(dBi(j, a, p) * rt3(j, b, p) + dBi(j, b, p) * rt3(j, a, p) for p in range(30)) if b <= a else 0

def rTT(j: Nat, a: Nat, b: Nat) -> Real:
    return rt4(max(a, b), min(a, b), j) if j < 4 else mS(a, b)

def rBB(s: Nat, i: Nat, j: Nat) -> Real:
    return ((rZZ(s, i, j) if j < 483 else 0) if i < 483 else 0 if j < 483 else
            rTT((i - 483) // 464, (i - 483) % 464, (j - 483) % 464) if (i - 483) // 464 == (j - 483) // 464 else 0)

assert all(psd(2339, lambda i, j: rBB(s, i, j) - rSS(s, i, j)) for s in range(2))

def kdn(j: Nat) -> Nat:
    return 464 if j < 4 else 843

def kln(r: Nat) -> Nat:
    return max(r + 1, 64)

@table(5, 843, 843)
def kT(j: Nat, r: Nat, a: Nat) -> Real:
    return (dKS(r, a) if j == 4 else 0 if r >= 464 or a >= 464 else
            dKs(j, r, a) + sum(dKB(j, r, p) * Cv(p, a) for p in range(30 if a < 64 else 0)))

@table(843, 5, 843)
def kR(r: Nat, j: Nat, b: Nat) -> Real:
    return sum(kT(j, r, a) * rTT(j, b, a) for a in range(kln(r))) if r < kdn(j) and b < kln(r) else 0

@table(843, 5, 843)
def kRK(r: Nat, j: Nat, s: Nat) -> Real:
    return sum(kT(j, s, b) * kR(r, j, b) for b in range(kln(s))) if r < kdn(j) and s <= r else 0

assert all(psd(kdn(j), lambda r, s: (1 if r == s else 0) - kRK(max(r, s), j, min(r, s))) for j in range(5))

def klo(a: Nat) -> Nat:
    return 0 if a < 64 else a

@table(843, 5, 843)
def kD0(a: Nat, j: Nat, b: Nat) -> Real:
    return sum(kT(j, klo(a) + r, a) * kT(j, klo(a) + r, b) for r in range(kdn(j) - klo(a))) if b <= a else 0

def kD(j: Nat, a: Nat, b: Nat) -> Real:
    return kD0(max(a, b), j, min(a, b))

@table(2, 483, 465)
def wCE(s: Nat, i: Nat, I: Nat) -> Real:
    return dCs(s, i, I) if i < 465 else 1 if i - 465 == I else 0

@table(483, 2, 465)
def wRC(i: Nat, s: Nat, J: Nat) -> Real:
    return sum(rZZ(s, i, j) * wCE(s, j, J) for j in range(483))

@table(465, 2, 465)
def wWs(I: Nat, s: Nat, J: Nat) -> Real:
    return 2 * dCs(s, I, J) - sum(wCE(s, i, I) * wRC(i, s, J) for i in range(483))

def swp(P: Nat) -> Nat:
    return P % 30 * 30 + P // 30

@table(2, 465)
def fpe(e: Nat, I: Nat) -> Nat:
    return fpp(I) if e == 0 else swp(fpp(I))

@table(465, 900)
def wW1(I: Nat, R: Nat) -> Real:
    return (sum(0.5 * (wWs(I, 0, J) + wWs(I, 1, J)) for J in range(465) for o in range(1 if fpe(0, J) == R else 0)) +
            sum(0.5 * (wWs(I, 0, J) - wWs(I, 1, J)) for J in range(465) for o in range(1 if fpe(1, J) == R else 0)))

@table(900, 900)
def wW0(P: Nat, R: Nat) -> Real:
    return sum(wW1(I, R) for I in range(465) for o in range(1 if fpe(0, I) == P else 0))

def oth(x: Nat, j: Nat, s: Nat) -> Real: ...
def oet(x: Nat, j: Nat, s: Nat) -> Real: ...
def ow(x: Nat, j: Nat, s: Nat, p: Nat) -> Real: ...
def oEP(x: Nat) -> Real: ...
def oCP(j: Nat) -> Real: ...
def oDp(j: Nat, p: Nat, q: Nat) -> Real: ...
def oPi(x: Nat, s: Nat, a: Nat, p: Nat) -> Real: ...
def oOm(x: Nat, t: Nat, a: Nat, k: Nat) -> Real: ...
def oph(x: Nat, t: Nat, k: Nat, p: Nat) -> Real: ...
def oG0(x: Nat, a: Nat, b: Nat) -> Real: ...
def oom(x: Nat, J: Nat) -> Real: ...
def ola(x: Nat, J: Nat, t: Nat, k: Nat) -> Real: ...
def oFV(x: Nat, s: Nat, p: Nat, q: Nat) -> Real: ...

@table(851, 30)
def OV(a: Nat, p: Nat) -> Real:
    return sum(Cv(p, b) * mS(a, b) for b in range(64))

@table(30, 30)
def SV(p: Nat, q: Nat) -> Real:
    return sum(Cv(p, a) * OV(a, q) for a in range(64))

def oG(x: Nat, a: Nat, b: Nat) -> Real:
    return oG0(x, max(a, b), min(a, b))

@table(4, 64, 30)
def oDC(j: Nat, a: Nat, q: Nat) -> Real:
    return sum(Cv(p, a) * oDp(j, p, q) for p in range(30))

assert psd(30, lambda p, q: (1 if p == q else 0) - SV(p, q))
assert all(SV(p, p) <= 1 for p in range(30))
assert all(0 <= oCP(j) and psd(843, lambda a, b: oCP(j) * kD(4, a, b) - kD(j, a, b) + ((sum(oDC(j, a, q) * Cv(q, b) for q in range(30)) if b < 64 else 0) if a < 64 else 0)) for j in range(4))
assert all(0 <= oth(x, j, s) and oth(x, j, s) <= 1 and 0 < oet(x, j, s) for x in range(2) for j in range(4) for s in range(2))
assert all(0 < oom(x, J) and all(0 < ola(x, J, t, k) for t in range(2) for k in range(5)) for x in range(2) for J in range(36))
assert all(0 <= oEP(x) and psd(843, lambda a, b: oG(x, a, b)) for x in range(2))

def oww(x: Nat, j: Nat, s: Nat) -> Real:
    return sum(ow(x, j, s, p) * sum(ow(x, j, s, q) * SV(p, q) for q in range(30)) for p in range(30))

def opp(x: Nat, t: Nat, k: Nat) -> Real:
    return sum(oph(x, t, k, p) * sum(oph(x, t, k, q) * SV(p, q) for q in range(30)) for p in range(30))

def ouw(x: Nat, j: Nat, s: Nat) -> Real:
    return sum(cu(j, k) * sum(ow(x, j, s, q) * OV(843 + k, q) for q in range(30)) for k in range(8))

def ouu(j: Nat) -> Real:
    return sum(cu(j, k) * sum(cu(j, l) * mS(843 + k, 843 + l) for l in range(8)) for k in range(8))

@table(2, 4, 2)
def ohc(x: Nat, j: Nat, s: Nat) -> Real:
    return oth(x, j, s) * (1 + oet(x, j, s))

@table(2, 4, 2)
def oal(x: Nat, j: Nat, s: Nat) -> Real:
    return oth(x, j, s) * (ouu(j) - (1 + 1 / oet(x, j, s)) * (ouu(j) - 2 * ouw(x, j, s) + oww(x, j, s)))

@table(843, 2, 4, 2)
def osw(a: Nat, x: Nat, j: Nat, s: Nat) -> Real:
    return sum(ow(x, j, s, p) * OV(a, p) for p in range(30))

@table(2, 4, 2, 843)
def odw(x: Nat, j: Nat, s: Nat, a: Nat) -> Real:
    return sum(osw(b, x, j, s) * kD(j, b, a) for b in range(843))

def lI(J: Nat) -> Nat:
    return J if J < 18 else J - 18

def lln(J: Nat) -> Nat:
    return gl(lI(J))

def lco(J: Nat, t: Nat) -> Real:
    return gco(lI(J), t)

@table(2, 36, 280)
def lix(e: Nat, J: Nat, t: Nat) -> Nat:
    return (gtb(J, t) if e == 0 else gta(J, t)) if J < 18 else (gta(J - 18, t) if e == 0 else gtb(J - 18, t))

@table(36)
def lpp(J: Nat) -> Nat:
    return fpp(J) if J < 18 else swp(fpp(J - 18))

@table(2, 36, 843)
def lht(e: Nat, J: Nat, a: Nat) -> Nat:
    return sum(1 if lix(e, J, t) == a else 0 for t in range(lln(J)))

def oka(e: Nat) -> Real:
    return 0.5 if e == 0 else 1

@table(2, 2, 2, 843, 30)
def oLa(x: Nat, e: Nat, s: Nat, a: Nat, p: Nat) -> Real:
    return 0.5 * oPi(x, s, a, p) - sum(oOm(x, s, a, k) * oph(x, s, k, p) for k in range(5)) if e == 0 else -1 * oPi(x, s, a, p)

def oGG(x: Nat, J: Nat, K: Nat, i: Nat, j: Nat) -> Real:
    return lco(J, i) * oG(x, lix(1, J, i), lix(1, K, j)) * lco(K, j)

@table(2, 36, 2, 5, 280)
def oX(x: Nat, J: Nat, t: Nat, k: Nat, i: Nat) -> Real:
    return lco(J, i) * oOm(x, t, lix(0, J, i), k)

@table(2, 36)
def ork(x: Nat, J: Nat) -> Real:
    return 4 * sum(oom(x, K) for K in range(36)) / oom(x, J)

def oK(x: Nat, e: Nat, J: Nat, i: Nat, j: Nat) -> Real:
    return ork(x, J) * oGG(x, J, J, i, j) if e == 0 else sum(ola(x, J, t, k) * (oX(x, J, t, k, i) * oX(x, J, t, k, j)) for t in range(2) for k in range(5))

@table(2, 2, 843, 843)
def oM0(x: Nat, e: Nat, a: Nat, b: Nat) -> Real:
    return sum(0 if lht(e, J, a) == 0 else sum(0 if lht(e, J, b) == 0 else sum(oK(x, e, J, i, j) for j in range(lln(J)) for o2 in range(1 if lix(e, J, j) == b else 0))
        for i in range(lln(J)) for o1 in range(1 if lix(e, J, i) == a else 0)) for J in range(36))

@table(2, 2, 843, 843)
def oM(x: Nat, e: Nat, a: Nat, b: Nat) -> Real:
    return 0.5 * (oM0(x, e, a, b) + oM0(x, e, b, a))

@table(2, 2, 2, 843, 30)
def oML(x: Nat, e: Nat, s: Nat, a: Nat, p: Nat) -> Real:
    return sum(oM(x, e, a, b) * oLa(x, e, s, b, p) for b in range(843))

@table(2, 2, 5, 30)
def opS(x: Nat, t: Nat, k: Nat, p: Nat) -> Real:
    return sum(oph(x, t, k, q) * SV(p, q) for q in range(30))

def kdl(s: Nat, t: Nat) -> Real:
    return 1 if s == t else 0

@table(2, 2, 36, 2, 5, 30)
def oN(x: Nat, s: Nat, J: Nat, t: Nat, k: Nat, p: Nat) -> Real:
    return opS(x, t, k, lpp(J) % 30) * kdl(lpp(J) // 30, p) - kdl(s, t) * opS(x, t, k, lpp(J) // 30) * kdl(lpp(J) % 30, p)

def oLk(x: Nat, s: Nat, J: Nat, i: Nat, p: Nat) -> Real:
    return sum(oX(x, J, t, k, i) * oN(x, s, J, t, k, p) for t in range(2) for k in range(5))

@table(2, 2, 843, 30)
def oL(x: Nat, s: Nat, a: Nat, p: Nat) -> Real:
    return sum(oLk(x, s, J, i, p) for J in range(36) for i in range(lln(J)) for o in range(1 if lix(1, J, i) == a else 0))

@table(2, 2, 843, 30)
def oB(x: Nat, s: Nat, a: Nat, p: Nat) -> Real:
    return (2 * oL(x, s, a, p) - oML(x, 0, s, a, p) - 2 * oML(x, 1, s, a, p) - sum(2 * ohc(x, j, s) * (odw(x, j, s, a) * ow(x, j, s, p)) for j in range(4)) -
            (sum(Cv(q, a) * oFV(x, s, q, p) for q in range(30)) if a < 64 else 0))

def oD(x: Nat, s: Nat, a: Nat, b: Nat) -> Real:
    return (Ff(a, b) + oEP(x) * kD(4, a, b) + sum((oal(x, j, 0) + oal(x, j, 1)) * kD(j, a, b) for j in range(4)) - 0.25 * oM(x, 0, a, b) - oM(x, 1, a, b) +
            (sum(oB(x, s, a, p) * Cv(p, b) for p in range(30)) if b < 64 else 0))

def oC(x: Nat, s: Nat, a: Nat, b: Nat) -> Real:
    return (sum(oPi(x, s, a, p) * Cv(p, b) for p in range(30)) if b < 64 else 0) - kdl(a, b)

assert all(psd(1686, lambda i, j: (oG(x, i, j) if j < 843 else oC(x, s, i, j - 843)) if i < 843 else (oC(x, s, j, i - 843) if j < 843 else oD(x, s, i - 843, j - 843)))
           for x in range(2) for s in range(2))

@table(2, 2, 5)
def oil(x: Nat, t: Nat, k: Nat) -> Real:
    return sum(1 / ola(x, J, t, k) for J in range(36))

@table(2, 2, 30, 30)
def oh(x: Nat, s: Nat, p: Nat, q: Nat) -> Real:
    return (oFV(x, s, p, q) + 2 * sum(oLa(x, 1, s, a, p) * oL(x, s, a, q) for a in range(843)) - sum(oLa(x, 0, s, a, p) * oML(x, 0, s, a, q) for a in range(843)) -
            sum(oLa(x, 1, s, a, p) * oML(x, 1, s, a, q) for a in range(843)) + sum(8 * oCP(j) * ohc(x, j, s) * (ow(x, j, s, p) * ow(x, j, s, q)) for j in range(4)) +
            2 * sum(oil(x, s, k) * (oph(x, s, k, p) * oph(x, s, k, q)) for k in range(5)))

def oc(x: Nat, s: Nat) -> Real:
    return (sum(ohc(x, j, s) * (sum(odw(x, j, s, a) * osw(a, x, j, s) for a in range(843)) - 8 * oCP(j) * oww(x, j, s)) for j in range(4)) -
            2 * sum(oil(x, s, k) * opp(x, s, k) for k in range(5)))

@table(2, 2, 843, 30)
def oSz(x: Nat, t: Nat, b: Nat, p: Nat) -> Real:
    return 0.5 * OV(b, p) + sum(oLa(x, 0, t, b, q) * SV(q, p) for q in range(30))

@table(2, 2, 843, 843)
def oSo(x: Nat, t: Nat, a: Nat, b: Nat) -> Real:
    return 0.5 * (0.5 * mS(a, b) + sum(oLa(x, 0, t, b, p) * OV(a, p) for p in range(30))) + sum(oLa(x, 0, t, a, p) * oSz(x, t, b, p) for p in range(30))

@table(2, 2, 36, 36)
def oT(x: Nat, t: Nat, J: Nat, K: Nat) -> Real:
    return sum(oGG(x, J, K, i, j) * oSo(x, t, lix(0, J, i), lix(0, K, j)) for i in range(lln(J)) for j in range(lln(K)))

@table(2, 2, 2, 18, 900)
def oV(x: Nat, s: Nat, t: Nat, I: Nat, R: Nat) -> Real:
    return sum(gco(I, i) * (oPi(x, s, gta(I, i), R // 30) * oPi(x, t, gtb(I, i), R % 30)) for i in range(gl(I)))

def oW(x: Nat, s: Nat, t: Nat, P: Nat, R: Nat) -> Real:
    return (wW0(P, R) + 2 * sum(oV(x, s, t, I, R) for I in range(18) for o in range(1 if fpp(I) == P else 0)) -
            sum(oT(x, t, J, K) for J in range(36) for o1 in range(1 if lpp(J) == P else 0) for K in range(36) for o2 in range(1 if lpp(K) == R else 0)))

def yL(i: Nat) -> Real: ...
def yof(i: Nat) -> Nat: ...
def yln(i: Nat) -> Nat: ...
def yR(x: Nat, e: Nat, s: Nat, t: Nat, p: Nat, q: Nat) -> Real: ...

def ydot(a: Nat, b: Nat, n: Nat) -> Real:
    return sum(yL(a + k) * yL(b + k) for k in range(n))

def ygr(i: Nat, j: Nat) -> Real:
    return ydot(yof(i), yof(j), min(yln(i), yln(j)))

@table(16, 900, 900)
def yZ0(b: Nat, i: Nat, j: Nat) -> Real:
    return ygr(900 * b + i, 900 * b + j) if j <= i else 0

@table(2, 1801, 1801)
def yC0(x: Nat, i: Nat, j: Nat) -> Real:
    return ygr(i + 1801 * (x + 8), j + 1801 * (x + 8)) if j <= i else 0

def yZ(b: Nat, i: Nat, j: Nat) -> Real:
    return yZ0(b, i, j) if j <= i else yZ0(b, j, i)

def yC1(x: Nat, i: Nat, j: Nat) -> Real:
    return yC0(x, i, j) if j <= i else yC0(x, j, i)

def yn(x: Nat, t: Nat) -> Real:
    return 4 + real(x) if t == 0 else 3 - real(x)

def yQ(x: Nat, s: Nat, t: Nat, p: Nat, q: Nat, r: Nat, u: Nat) -> Real:
    return yZ(8 * x + 2 * s + t, p * 30 + q, r * 30 + u)

def yC(x: Nat, s: Nat, t: Nat, p: Nat, q: Nat, r: Nat, u: Nat) -> Real:
    return yC1(x, s * 900 + p * 30 + q, t * 900 + r * 30 + u)

@table(2, 2, 2, 30, 30, 30, 30)
def yG(x: Nat, s: Nat, t: Nat, p: Nat, q: Nat, r: Nat, u: Nat) -> Real:
    return (yZ(8 * x + 2 * s + t + 4, p * 30 + q, r * 30 + u) - (yR(x, 1, s, t, p, r) if q == u else 0) +
            sum(ohc(x, j, s) * ow(x, j, s, p) * ow(x, j, s, r) * oDp(j, q, u) for j in range(4)))

def yA(x: Nat, s: Nat, t: Nat, p: Nat, q: Nat, r: Nat, u: Nat) -> Real:
    return yQ(x, s, t, p, q, r, u) + kdl(s, t) * (yG(x, s, t, p, r, q, u) - yQ(x, s, t, p, q, u, r))

def yB(x: Nat, s: Nat, t: Nat, p: Nat, q: Nat, r: Nat, u: Nat) -> Real:
    return yG(x, s, t, p, q, r, u) + kdl(s, t) * yC(x, s, t, p, q, r, u) - yA(x, s, t, p, q, r, u)

@table(2, 2, 30, 30)
def ye(x: Nat, s: Nat, p: Nat, r: Nat) -> Real:
    return sum(sum(yA(x, s, t, p, q, r, u) * SV(q, u) for q in range(30) for u in range(30)) + (yn(x, t) + kdl(s, t)) * yR(x, 1, s, t, p, r) + yR(x, 2, s, t, p, r) for t in range(2))

@table(2, 2, 30, 30)
def yh(x: Nat, s: Nat, p: Nat, r: Nat) -> Real:
    return (oh(x, s, p, r) + ye(x, s, p, r) - yC1(x, 1800, s * 900 + p * 30 + r) - yC1(x, s * 900 + p * 30 + r, 1800) -
            sum(sum(yB(x, t, s, q, p, u, r) * SV(q, u) for q in range(30) for u in range(30)) + (yn(x, t) - kdl(s, t)) * yR(x, 0, s, t, p, r) for t in range(2)))

@table(2, 2, 2, 30, 30, 30, 30)
def yW(x: Nat, s: Nat, t: Nat, p: Nat, q: Nat, r: Nat, u: Nat) -> Real:
    return oW(x, s, t, p * 30 + q, r * 30 + u) - yQ(x, s, t, p, q, r, u) + yG(x, s, t, r, q, p, u) - yC(x, s, t, r, p, q, u) + (yR(x, 0, s, t, p, r) if q == u else 0)

def yW1(x: Nat, s: Nat, t: Nat, p: Nat, q: Nat, r: Nat, u: Nat) -> Real:
    return yW(x, s, t, p, q, r, u) + yW(x, t, s, q, p, u, r)

def yW2(x: Nat, s: Nat, t: Nat, p: Nat, q: Nat, r: Nat, u: Nat) -> Real:
    return kdl(p * 30 + q, r * 30 + u) - 0.5 * yW1(x, s, t, p, q, r, u)

def yW3(x: Nat, s: Nat, t: Nat, p: Nat, q: Nat, r: Nat, u: Nat) -> Real:
    return yW1(x, s, t, p, q, r, u) + kdl(s, t) * (yW2(x, s, t, p, q, r, u) + yW2(x, s, t, p, q, u, r))

assert all(psd(30, lambda p, q: yR(x, e, s, t, p, q)) for x in range(2) for e in range(3) for s in range(2) for t in range(2))
assert all(psd(30, lambda p, q: yh(x, s, p, q)) for x in range(2) for s in range(2))
assert all(psd(900, lambda i, j: yW3(x, s, t, i // 30, i % 30, j // 30, j % 30)) for x in range(2) for s in range(2) for t in range(2))

def ylow(x: Nat) -> Real:
    return -7 * oEP(x) - yC1(x, 1800, 1800) + sum(oc(x, s) - sum(ye(x, s, p, r) * SV(p, r) for p in range(30) for r in range(30)) for s in range(2))

def un() -> Nat: ...
def uof(a: Nat) -> Nat: ...
def uln(a: Nat) -> Nat: ...
def uix(a: Nat, b: Nat) -> Nat: ...
def upa(P: Nat) -> Nat: ...
def upb(P: Nat) -> Nat: ...
def uC(i: Nat, a: Nat) -> Real: ...
def uN() -> Nat: ...
def uD(x: Nat, d: Nat, i: Nat) -> Nat: ...
def uc(x: Nat, d: Nat) -> Real: ...

unP = un() * (un() + 1) // 2

assert 64 <= un()
assert all(uix(a, b) < unP and ((upa(uix(a, b)) == a and upb(uix(a, b)) == b) or (upa(uix(a, b)) == b and upb(uix(a, b)) == a)) for a in range(un()) for b in range(un()))

def uT(a: Nat, b: Nat) -> Real:
    m = ze(a) * ze(b) * pw(a, b)
    return m * (3 - 2 * m * zd(a, b)) * mS(a, b)

def uV(A: Nat, a: Nat, b: Nat) -> Real:
    return mS(a, b) * coul(pw(a, b), pn(A, a, b))

def uE(a: Nat, b: Nat, c: Nat, d: Nat) -> Real:
    return mS(a, b) * mS(c, d) * coul(pw(a, b) + pw(c, d), (pc(a, b, 0) - pc(c, d, 0)) ** 2 + (pc(a, b, 1) - pc(c, d, 1)) ** 2 + (pc(a, b, 2) - pc(c, d, 2)) ** 2)

@table(un(), un())
def uS(a: Nat, b: Nat) -> Real:
    return sum(sum(mS(uof(a) + i, uof(b) + j) for i in range(uln(a))) for j in range(uln(b)))

@table(un(), un())
def uH(a: Nat, b: Nat) -> Real:
    return sum(sum(uT(uof(a) + i, uof(b) + j) - sum(chg(A) * uV(A, uof(a) + i, uof(b) + j) for A in range(4)) for i in range(uln(a))) for j in range(uln(b)))

@table(64, un())
def uSC(i: Nat, p: Nat) -> Real:
    return sum(uS(p, q) * uC(i, q) for q in range(un()))

@table(64, 64)
def uW(i: Nat, j: Nat) -> Real:
    return sum(uC(j, p) * uSC(i, p) for p in range(un())) - sum(uW(k, j) * uW(k, i) / uW(k, k) for k in range(i))

assert all(0 < uW(i, i) for i in range(64))

@table(64, un())
def uU(i: Nat, p: Nat) -> Real:
    return (uC(i, p) - sum(uW(k, i) / sqrt(uW(k, k)) * uU(k, p) for k in range(i))) / sqrt(uW(i, i))

@table(64, un())
def uH1(p: Nat, b: Nat) -> Real:
    return sum(uU(p, a) * uH(a, b) for a in range(un()))

@table(64, 64)
def uH2(p: Nat, q: Nat) -> Real:
    return sum(uU(q, b) * uH1(p, b) for b in range(un()))

def uE1(a: Nat, b: Nat, c: Nat, d: Nat) -> Real:
    return sum(sum(uE(uof(a) + i, uof(b) + j, c, d) for i in range(uln(a))) for j in range(uln(b)))

def uE2(a: Nat, b: Nat, c: Nat, d: Nat) -> Real:
    return sum(sum(uE1(c, d, uof(a) + i, uof(b) + j) for i in range(uln(a))) for j in range(uln(b)))

@table(unP, unP)
def uE3(P: Nat, Q: Nat) -> Real:
    return uE2(upa(P), upb(P), upa(Q), upb(Q)) if Q <= P else 0

@table(unP, un(), un())
def uE4(Q: Nat, b: Nat, a: Nat) -> Real:
    return uE3(uix(a, b), Q) if Q <= uix(a, b) else uE3(Q, uix(a, b))

@table(unP, 64, un())
def uT1(Q: Nat, p: Nat, b: Nat) -> Real:
    return sum(uU(p, a) * uE4(Q, b, a) for a in range(un()))

@table(unP, 2080)
def uT2(Q: Nat, R: Nat) -> Real:
    p = upa(R)
    q = upb(R)
    return sum(uU(q, b) * uT1(Q, p, b) for b in range(un()))

@table(2080, un(), un())
def uT3(R: Nat, b: Nat, a: Nat) -> Real:
    return uT2(uix(a, b), R)

@table(2080, 64, un())
def uT4(R: Nat, p: Nat, b: Nat) -> Real:
    return sum(uU(p, a) * uT3(R, b, a) for a in range(un())) if p <= upb(R) else 0

@table(2080, 2080)
def uT5(R: Nat, P: Nat) -> Real:
    p = upb(P)
    q = upa(P)
    return sum(uU(q, b) * uT4(R, p, b) for b in range(un())) if p <= upb(R) else 0

def uT6(R: Nat, P: Nat) -> Real:
    return uT5(R, P) if upb(P) <= upb(R) else uT5(P, R)

def uh(w: Nat, p: Nat, q: Nat) -> Real:
    return (uH2(p % 64, q % 64) if p // 64 == q // 64 else 0) if w == 0 else ((1 if 64 <= p else 0) if p == q else 0)

def ug(w: Nat, p: Nat, q: Nat, r: Nat, s: Nat) -> Real:
    return (uT6(uix(p % 64, q % 64), uix(r % 64, s % 64)) if p // 64 == q // 64 and r // 64 == s // 64 else 0) if w == 0 else (
        (((-2 if s == p - 64 else 0) if r == q - 64 else 0) if 64 <= q else 0) if 64 <= p else 0)

def ud(j: Nat, i: Nat) -> Nat:
    return i if i < j else i + 1

@table(32)
def usg(j: Nat) -> Real:
    return (-1) ** j

@table(2, 128, uN())
def ums(x: Nat, p: Nat, e: Nat) -> Nat:
    return 1 if (p != uD(x, e, 0) and p != uD(x, e, 1) and p != uD(x, e, 2) and p != uD(x, e, 3) and p != uD(x, e, 4) and p != uD(x, e, 5) and p != uD(x, e, 6)) else 0

def um(x: Nat, a: Nat, e: Nat, i: Nat) -> Nat:
    return ums(x, uD(x, a, i), e)

def ut(x: Nat, a: Nat, e: Nat) -> Nat:
    return sum(um(x, a, e, i) for i in range(7))

def ue0(x: Nat, a: Nat, e: Nat) -> Real:
    return 1 if (uD(x, a, 0) == uD(x, e, 0) and uD(x, a, 1) == uD(x, e, 1) and uD(x, a, 2) == uD(x, e, 2) and uD(x, a, 3) == uD(x, e, 3) and uD(x, a, 4) == uD(x, e, 4) and uD(x, a, 5) == uD(x, e, 5) and uD(x, a, 6) == uD(x, e, 6)) else 0

def ue1(w: Nat, x: Nat, a: Nat, e: Nat) -> Real:
    return sum(sum(usg(j + l) * uh(w, uD(x, a, j), uD(x, e, l)) if (uD(x, a, ud(j, 0)) == uD(x, e, ud(l, 0)) and uD(x, a, ud(j, 1)) == uD(x, e, ud(l, 1)) and uD(x, a, ud(j, 2)) == uD(x, e, ud(l, 2)) and uD(x, a, ud(j, 3)) == uD(x, e, ud(l, 3)) and uD(x, a, ud(j, 4)) == uD(x, e, ud(l, 4)) and uD(x, a, ud(j, 5)) == uD(x, e, ud(l, 5))) else 0 for l in range(7)) for j in range(7))

def uf(w: Nat, x: Nat, a: Nat, e: Nat, j: Nat, k: Nat, l: Nat, o: Nat) -> Real:
    return usg(j + l + (k + o)) * ug(w, uD(x, a, j), uD(x, e, l), uD(x, a, ud(j, k)), uD(x, e, ud(l, o))) if (uD(x, a, ud(j, ud(k, 0))) == uD(x, e, ud(l, ud(o, 0))) and uD(x, a, ud(j, ud(k, 1))) == uD(x, e, ud(l, ud(o, 1))) and uD(x, a, ud(j, ud(k, 2))) == uD(x, e, ud(l, ud(o, 2))) and uD(x, a, ud(j, ud(k, 3))) == uD(x, e, ud(l, ud(o, 3))) and uD(x, a, ud(j, ud(k, 4))) == uD(x, e, ud(l, ud(o, 4)))) else 0

def ue2(w: Nat, x: Nat, a: Nat, e: Nat) -> Real:
    t = ut(x, a, e)
    u = ut(x, e, a)
    return sum(0 if um(x, a, e, j) + 1 < t else sum(0 if um(x, a, e, j) + um(x, a, e, ud(j, k)) < t else
        sum(0 if um(x, e, a, l) + 1 < u else sum(uf(w, x, a, e, j, k, l, o) for o in range(6)) for l in range(7)) for k in range(6)) for j in range(7))

def ue(c: Real, w: Nat, x: Nat, a: Nat, e: Nat) -> Real:
    return (0 if 1 < ut(x, a, e) else c * ue0(x, a, e) + ue1(w, x, a, e)) + ue2(w, x, a, e) / 2

def uq(c: Real, w: Nat, x: Nat) -> Real:
    return sum(uc(x, a) * (ue(c, w, x, a, a) * uc(x, a) + 2 * sum(0 if 2 < ut(x, a, e) else ue(c, w, x, a, e) * uc(x, e) for e in range(a))) for a in range(uN()))

def uup(x: Nat) -> Real: ...

assert all(uq(0, 1, x) <= 0 for x in range(2))
assert all(uq(-uup(x), 0, x) < 0 for x in range(2))
assert all(uD(x, d, i) // 64 == (0 if i < 4 + x else 1) and all(uD(x, d, j) < uD(x, d, i) for j in range(i)) for x in range(2) for d in range(uN()) for i in range(7))

assert 0.540651 <= show(ylow(1)) - 7 * 0.60835 - uup(0)
assert uup(1) - (show(ylow(0)) - 7 * 0.60835) <= 0.896071
```

## Proof

Comments that start with `-->` or `/->` are Lean's own output: what is new in the first goal and its hypotheses before the next tactic, apart from very long entries. In them, … is a subterm that hasn't changed since that goal or hypothesis was last shown.

```lean
-- Left out here: 1338 repetitive declarations (quad, quad_add, quad_sub, …, BF).
section
noncomputable section
namespace G
open Finset QM
section
variable {E F : Type*} [AddCommGroup E] [Module ℝ E] [AddCommGroup F] [Module ℝ F]
structure Pos (B : BF E) : Prop where
  symm : ∀ x y, B x y = B y x
  nn : ∀ x, 0 ≤ B x x
def lc (n : ℕ) (c : ℕ → ℝ) (v : ℕ → E) : E := ∑ i ∈ range n, c i • v i
def bf (B : BF E) (n m : ℕ) (A : ℕ → ℕ → ℝ) (v w : ℕ → E) : ℝ :=
  ∑ a ∈ range n, ∑ b ∈ range m, A a b * B (v a) (w b)
variable {B : BF E} {n m k : ℕ} {c d : ℕ → ℝ} {v w : ℕ → E} {A C D : ℕ → ℕ → ℝ} {x y : E} {t : ℝ}
theorem sc {M : Type*} [AddCommMonoid M] {f g : ℕ → M} (h : ∀ i, f i = g i) :
    ∑ i ∈ range n, f i = ∑ i ∈ range n, g i := sum_congr rfl fun i _ => h i
theorem sc' {M : Type*} [AddCommMonoid M] {f g : ℕ → M} (h : ∀ i < n, f i = g i) :
    ∑ i ∈ range n, f i = ∑ i ∈ range n, g i := sum_congr rfl fun i hi => h i (mem_range.1 hi)
theorem sle {f g : ℕ → ℝ} (h : ∀ i < n, f i ≤ g i) :
    ∑ i ∈ range n, f i ≤ ∑ i ∈ range n, g i := sum_le_sum fun i hi => h i (mem_range.1 hi)
theorem snn {f : ℕ → ℝ} (h : ∀ i < n, 0 ≤ f i) : 0 ≤ ∑ i ∈ range n, f i :=
  sum_nonneg fun i hi => h i (mem_range.1 hi)
theorem s2 {M : Type*} [AddCommMonoid M] (f : ℕ → M) : ∑ i ∈ range 2, f i = f 0 + f 1 := by
  simp [sum_range_succ]
theorem tri {i j : ℕ} {x y v : ℝ} (hx : x = v) (hy : y = v) :
    (if j ≤ i then (if j ≤ i then x else 0) else (if i ≤ j then y else 0)) = v := by
  split_ifs <;> first | assumption | omega
theorem sum_pad {M : Type*} [AddCommMonoid M] (h : n ≤ m) (f : ℕ → M) :
    ∑ i ∈ range m, (if i < n then f i else 0) = ∑ i ∈ range n, f i := by
  rw [← sum_filter]; congr 1; ext i; simp; omega
theorem map_lc (f : E →ₗ[ℝ] F) : f (lc n c v) = lc n c fun i => f (v i) := by simp [lc]
theorem lc_l : ∑ i ∈ range n, c i * B (v i) y = B (lc n c v) y := by simp [lc]
theorem lc_r : ∑ i ∈ range n, c i * B y (v i) = B y (lc n c v) := by simp [lc]
theorem lc_lc : lc n c (fun i => lc m (A i) v) = lc m (fun a => ∑ i ∈ range n, c i * A i a) v := by
  simp only [lc, smul_sum, sum_smul, mul_smul]; exact sum_comm
theorem lc_add : lc n (fun a => c a + d a) v = lc n c v + lc n d v := by
  simp [lc, add_smul, sum_add_distrib]
theorem lc_sub : lc n (fun a => c a - d a) v = lc n c v - lc n d v := by simp [lc, sub_smul]
theorem lc_mul : lc n (fun a => t * c a) v = t • lc n c v := by simp [lc, mul_smul, smul_sum]
theorem lc_add' : lc n c (fun a => v a + w a) = lc n c v + lc n c w := by simp [lc, sum_add_distrib]
theorem lc_sub' : lc n c (fun a => v a - w a) = lc n c v - lc n c w := by simp [lc, smul_sub]
theorem lc_smul' : lc n c (fun a => t • v a) = t • lc n c v := by
  simp only [lc, smul_sum]; /-> ⊢ ∑ x ∈ range n, c x • t • v x = ∑ x ∈ range n, t • c x • v x -/ exact sc fun i => smul_comm _ _ _
theorem lc_comm (u : ℕ → ℕ → E) : lc n c (fun i => lc m d (u i)) = lc m d fun j => lc n c fun i => u i j := by
  simp only [lc, smul_sum]; rw [sum_comm]; /-> ⊢ ∑ y ∈ range m, ∑ x ∈ range n, c x • d y • u x y = ∑ x ∈ range m, ∑ x_1 ∈ range n, d x • c x_1 • u x_1 x -/ exact sc fun _ => sc fun _ => smul_comm _ _ _
theorem lc_pad (h : n ≤ m) : lc m (fun a => if a < n then c a else 0) v = lc n c v := by
  simp only [lc, ite_smul, zero_smul, sum_pad h]
theorem lc_congr (h : ∀ i < n, v i = w i) : lc n c v = lc n c w := sc' fun i hi => by rw [h i hi]
theorem bf_add : bf B n m (fun a b => A a b + C a b) v w = bf B n m A v w + bf B n m C v w := by
  simp [bf, add_mul, sum_add_distrib]
theorem bf_sub : bf B n m (fun a b => A a b - C a b) v w = bf B n m A v w - bf B n m C v w := by
  simp [bf, sub_mul]
theorem bf_neg : bf B n m (fun a b => -A a b) v w = -bf B n m A v w := by simp [bf]
theorem bf_mul : bf B n m (fun a b => t * A a b) v w = t * bf B n m A v w := by
  simp [bf, mul_sum, mul_assoc]
theorem bf_sum {A : ℕ → ℕ → ℕ → ℝ} :
    bf B n m (fun a b => ∑ r ∈ range k, A r a b) v w = ∑ r ∈ range k, bf B n m (A r) v w := by
  simp only [bf, sum_mul]; rw [sum_comm (s := range k)]; exact sc fun _ => sum_comm
theorem bf_row : bf B n m A v w = ∑ a ∈ range n, B (v a) (lc m (A a) w) := by simp only [bf, lc_r]
theorem bf_col : bf B n m A v w = ∑ b ∈ range m, B (lc n (fun a => A a b) v) (w b) := by
  rw [bf, sum_comm]; /-> ⊢ ∑ y ∈ range m, ∑ x ∈ range n, A x y * (B (v x)) (w y) = ∑ b ∈ range m, (B (lc n (fun a => A a b) v)) (w b) -/ simp only [lc_l]
theorem bf_outer : bf B n m (fun a b => c a * d b) v w = B (lc n c v) (lc m d w) := by
  simp only [bf_row, lc_mul, map_smul, smul_eq_mul, lc_l]
theorem bf_gram : bf B n m (fun a b => ∑ r ∈ range k, A r a * C r b) v w =
    ∑ r ∈ range k, B (lc n (A r) v) (lc m (C r) w) := by
  rw [bf_sum]; exact sc fun _ => bf_outer
theorem bf_l : bf B n m (fun a b => ∑ r ∈ range k, C r a * A r b) v w =
    bf B k m A (fun r => lc n (C r) v) w := by rw [bf_gram, bf_row]
theorem bf_r : bf B n m (fun a b => ∑ r ∈ range k, A a r * C r b) v w =
    bf B n k A v (fun r => lc m (C r) w) := by rw [bf_gram (A := fun r a => A a r), bf_col]
theorem bf_diag : bf B n n (fun a b => if a = b then c a else 0) v w = ∑ a ∈ range n, c a * B (v a) (w a) :=
  sc' fun a ha => by simp [ha]
theorem bf_one : bf B n n (fun a b => if a = b then 1 else 0) v w = ∑ a ∈ range n, B (v a) (w a) := by
  rw [bf_diag]; /-> ⊢ ∑ a ∈ range n, 1 * (B (v a)) (w a) = ∑ a ∈ range n, (B (v a)) (w a) -/ simp
theorem bf_padl (h : k ≤ n) : bf B n m (fun a b => if a < k then A a b else 0) v w = bf B k m A v w := by
  simp only [bf_col, lc_pad h]
theorem bf_padr (h : k ≤ m) : bf B n m (fun a b => if b < k then A a b else 0) v w = bf B n k A v w := by
  simp only [bf_row, lc_pad h]
theorem bf_congr {v' w' : ℕ → E} (h : ∀ i < n, v i = v' i) (h' : ∀ i < m, w i = w' i) :
    bf B n m A v w = bf B n m A v' w' := sc' fun a ha => sc' fun b hb => by rw [h a ha, h' b hb]
theorem Pos.tr (h : Pos B) : bf B m n (fun b a => A a b) w v = bf B n m A v w := by
  rw [bf, sum_comm]; /-> ⊢ ∑ y ∈ range n, ∑ x ∈ range m, A y x * (B (w x)) (v y) = bf B n m A v w -/ exact sc fun _ => sc fun _ => by rw [h.symm]
theorem Pos.gram (h : Pos B) (n : ℕ) (v : ℕ → E) : Numerics.psd n fun a b => B (v a) (v b) := fun x => by
  refine (h.nn (lc n x v)).trans_eq ?_
  rw [← bf_outer]; exact sc fun _ => sc fun _ => by ring
theorem Pos.psd (h : Pos B) (hA : Numerics.psd n A) (v : ℕ → E) : 0 ≤ bf B n n A v v :=
  psd_trace hA (h.gram n v) (by intros; /-> a✝¹ : i✝ < n;  a✝ : j✝ < n  ⊢ (B (v i✝)) (v j✝) = (B (v j✝)) (v i✝) -/ exact h.symm _ _)
theorem Pos.schur (h : Pos B) (hA : Numerics.psd (n + m) fun i j =>
    if i < n then (if j < n then A i j else C i (j - n)) else (if j < n then C j (i - n) else D (i - n) (j - n)))
    (v w : ℕ → E) : 2 * bf B n m C v w ≤ bf B n n A v v + bf B m m D w w := by
  have := h.psd hA fun i => if i < n then v i else -w (i - n)
  --> this : 0 ≤ bf B (n + m) (n + m) (fun i j => if i < n then if j < n then A i j else C i (j - n) else if j < n then C j (i - n) else D (i - n) (j - n)) (fun i => if i < n then v i else -w (i - n)) fun i => if i < n then v i else -w (i - n)
  have e := h.tr (n := n) (m := m) (A := C) (v := v) (w := w)
  --> e : bf B m n (fun b a => C a b) w v = bf B n m C v w
  simp only [bf, sum_range_add, sum_add_distrib] at this
  simp +contextual only [← mem_range, if_true] at this
  simp only [mem_range, add_lt_iff_neg_left, not_lt_zero, if_false, add_tsub_cancel_left, map_neg,
    LinearMap.neg_apply, mul_neg, neg_neg, sum_neg_distrib] at this
  --> this : 0 ≤ ∑ x ∈ range n, ∑ x_1 ∈ range n, A x x_1 * (B (v x)) (v x_1) + -∑ x ∈ range m, ∑ x_1 ∈ range n, C x_1 x * (B (w x)) (v x_1) + (-∑ x ∈ range n, ∑ x_1 ∈ range m, C x x_1 * (B (v x)) (w x_1) + ∑ x ∈ range m, ∑ x_1 ∈ range m, D x x_1 * (B (w x)) (w x_1))
  simp only [bf] at e ⊢
  --> e : ∑ x ∈ range m, ∑ x_1 ∈ range n, C x_1 x * (B (w x)) (v x_1) = ∑ a ∈ range n, ∑ b ∈ range m, C a b * (B (v a)) (w b)
  --> ⊢ 2 * ∑ a ∈ range n, ∑ b ∈ range m, C a b * (B (v a)) (w b) ≤ ∑ a ∈ range n, ∑ b ∈ range n, A a b * (B (v a)) (v b) + ∑ a ∈ range m, ∑ b ∈ range m, D a b * (B (w a)) (w b)
  linarith
theorem Pos.amgm (h : Pos B) (ht : 0 < t) (x y : E) : 2 * B x y ≤ t * B x x + 1 / t * B y y := by
  have := h.nn (t • x - y)
  --> this : 0 ≤ (B (t • x - y)) (t • x - y)
  simp only [map_sub, map_smul, LinearMap.sub_apply, LinearMap.smul_apply, smul_eq_mul, h.symm y x] at this
  --> this : 0 ≤ t * (t * (B x) x - (B x) y) - (t * (B x) y - (B y) y)
  rw [← sub_nonneg]
  --> ⊢ 0 ≤ t * (B x) x + 1 / t * (B y) y - 2 * (B x) y
  refine (div_nonneg this ht.le).trans_eq ?_
  --> ⊢ (t * (t * (B x) x - (B x) y) - (t * (B x) y - (B y) y)) / t = t * (B x) x + 1 / t * (B y) y - 2 * (B x) y
  field_simp; /-> ⊢ t * (t * (B x) x - (B x) y) - (t * (B x) y - (B y) y) = t ^ 2 * (B x) x + (B y) y - t * (B x) y * 2 -/ ring
theorem Pos.split (h : Pos B) (ht : 0 < t) (x y : E) :
    B x x ≤ (1 + t) * B y y + (1 + 1 / t) * B (x - y) (x - y) := by
  have := h.amgm ht y (x - y)
  --> this : 2 * (B y) (x - y) ≤ t * (B y) y + 1 / t * (B (x - y)) (x - y)
  simp only [map_sub, LinearMap.sub_apply, h.symm y x] at this ⊢
  --> this : 2 * ((B x) y - (B y) y) ≤ t * (B y) y + 1 / t * ((B x) x - (B x) y - ((B x) y - (B y) y))
  --> ⊢ (B x) x ≤ (1 + t) * (B y) y + (1 + 1 / t) * ((B x) x - (B x) y - ((B x) y - (B y) y))
  linarith
def BR : BF ℝ := LinearMap.mul ℝ ℝ
theorem BR_apply (x y : ℝ) : BR x y = x * y := rfl
theorem posR : Pos BR := ⟨mul_comm, mul_self_nonneg⟩
end
end G
end
end

-- Module Base
section
noncomputable section
namespace G
open Finset QM Real Numerics MeasureTheory
def OS : Submodule ℝ (Space → ℝ) where
  carrier := {f | Trial f}
  add_mem' := fun {f g} (a : Trial f) (b : Trial g) => a.add b
  zero_mem' := Trial.zero
  smul_mem' := fun c f (h : Trial f) => h.const_mul c
def O : Type := OS
instance : AddCommGroup O := inferInstanceAs (AddCommGroup OS)
instance : Module ℝ O := inferInstanceAs (Module ℝ OS)
def O.f (u : O) (x : Space) : ℝ := Subtype.val u x
@[fun_prop] theorem O.tr (u : O) : Trial u.f := Subtype.property u
def O.mk (f : Space → ℝ) (h : Trial f) : O := ⟨f, h⟩
@[simp] theorem O.mk_f (f h) : (O.mk f h).f = f := rfl
@[simp] theorem O.add_f (u v : O) : (u + v).f = fun x => u.f x + v.f x := rfl
@[simp] theorem O.sub_f (u v : O) : (u - v).f = fun x => u.f x - v.f x := rfl
@[simp] theorem O.smul_f (c : ℝ) (u : O) : (c • u).f = fun x => c * u.f x := rfl
def mkB {E : Type*} [AddCommGroup E] [Module ℝ E] (b : E → E → ℝ) (s : ∀ x y, b x y = b y x)
    (a : ∀ x y z, b (x + y) z = b x z + b y z) (m : ∀ (c : ℝ) x y, b (c • x) y = c * b x y) : BF E :=
  LinearMap.mk₂ ℝ b a m (fun x y z => by rw [s, a, s y, s z]) (fun c x y => by rw [s, m, s]; rfl)
def wf (w : Space → ℝ) (hw : Weight w) : BF O := mkB (fun u v => ∫ x, w x * (u.f x * v.f x))
  (fun u v => by simp only [mul_comm])
  (fun u v y => by
    --> ⊢ ∫ (x : Space), w x * ((u + v).f x * y.f x) = (∫ (x : Space), w x * (u.f x * y.f x)) + ∫ (x : Space), w x * (v.f x * y.f x)
    rw [← integral_add (by fun_prop) (by fun_prop)]; simp only [O.add_f]; congr 1; ext; /-> x✝ : Space  ⊢ w x✝ * ((u.f x✝ + v.f x✝) * y.f x✝) = w x✝ * (u.f x✝ * y.f x✝) + w x✝ * (v.f x✝ * y.f x✝) -/ ring)
  (fun c u v => by rw [← integral_const_mul]; simp only [O.smul_f]; congr 1; ext; /-> x✝ : Space  ⊢ w x✝ * (c * u.f x✝ * v.f x✝) = c * (w x✝ * (u.f x✝ * v.f x✝)) -/ ring)
theorem wf_eq (w hw) (u v : O) : wf w hw u v = ∫ x, w x * (u.f x * v.f x) := rfl
theorem wf_pos {w} (hw) (h : ∀ x, 0 ≤ w x) : Pos (wf w hw) :=
  ⟨fun u v => by simp only [wf_eq, mul_comm], fun u => integral_nonneg fun x => mul_nonneg (h x) (mul_self_nonneg _)⟩
def S : BF O := wf (fun _ => 1) (by fun_prop)
theorem S_eq (u v : O) : S u v = ∫ x, u.f x * v.f x := by simp [S, wf_eq]
theorem posS : Pos S := wf_pos _ (by simp)
def pt (c : ℕ → ℝ) : Space := !₂[c 0, c 1, c 2]
def VA (A : ℕ) : BF O := wf (fun x => 1 / ‖x - pt (nuc A)‖) (by fun_prop)
def RA (A : ℕ) : BF O := wf (fun x => ‖x - pt (nuc A)‖) (by fun_prop)
theorem posV (A) : Pos (VA A) := wf_pos _ fun _ => by positivity
theorem posRA (A) : Pos (RA A) := wf_pos _ fun _ => by positivity
def T : BF O := mkB (fun u v => form₁ (fun _ => 0) u.f v.f) (fun _ _ => form₁_comm)
  (fun u v y => form₁_add (by fun_prop) u.tr v.tr y.tr) (fun c u v => form₁_const_mul c)
theorem T_eq (u v : O) : T u v = form₁ (fun _ => 0) u.f v.f := rfl
theorem form_T {w} (hw : Weight w) (u v : O) : form₁ w u.f v.f = T u v + ∫ x, w x * (u.f x * v.f x) := by
  rw [T_eq, form₁_eq hw u.tr v.tr, form₁_eq (by fun_prop) u.tr v.tr]; /-> ⊢ ∑ k, (∫ (x : Space), pd (unit k) u.f x * pd (unit k) v.f x) / 2 + … = (∑ k, (∫ (x : Space), pd (unit k) u.f x * pd (unit k) v.f x) / 2 + ∫ (x : Space), 0 * (u.f x * v.f x)) + ∫ (x : Space), w x * (u.f x * v.f x) -/ simp
theorem ipair (u v : O) : Integrable (fun z : Space × Space => u.f z.1 * v.f z.2 / ‖z.1 - z.2‖) (volume.prod volume) := by
  have := HermiteGaussian.integrable_pair (K := fun x => 1 / ‖x‖) (by fun_prop) u.tr.rapid v.tr.rapid
  --> this : Integrable (fun z => 1 / ‖z.1 - z.2‖ * (u.f z.1 * v.f z.2)) (volume.prod volume)
  simpa [div_eq_inv_mul] using this
def TI : BF O := mkB (fun u v => (∫ x, ∫ y, u.f x * v.f y / ‖x - y‖) / (2 * π))
  (fun u v => congrArg (· / (2 * π)) ((posKernel_coulomb fun u : O => u.tr.rapid).symm u v))
  (fun u v y => by
    --> ⊢ (∫ (x : Space) (y_1 : Space), (u + v).f x * y.f y_1 / ‖x - y_1‖) / (2 * π) = (∫ (x : Space) (y_1 : Space), u.f x * y.f y_1 / ‖x - y_1‖) / (2 * π) + (∫ (x : Space) (y_1 : Space), v.f x * y.f y_1 / ‖x - y_1‖) / (2 * π)
    rw [← add_div, ← integral_integral_add (ipair u y) (ipair v y)]; /-> ⊢ … = (∫ (x : Space) (y_1 : Space), u.f (x, y_1).1 * y.f (x, y_1).2 / ‖(x, y_1).1 - (x, y_1).2‖ + v.f (x, y_1).1 * y.f (x, y_1).2 / ‖(x, y_1).1 - (x, y_1).2‖) / (2 * π) -/ simp only [O.add_f, add_mul, add_div])
  (fun c u v => by simp only [O.smul_f, mul_assoc, mul_div_assoc, integral_const_mul])
theorem TI_eq (u v : O) : TI u v = (∫ x, ∫ y, u.f x * v.f y / ‖x - y‖) / (2 * π) := rfl
theorem cs (A : ℕ) (u y : O) : 2 * S y u ≤ VA A u u + RA A y y := by
  rw [S_eq, VA, RA, wf_eq, wf_eq, ← integral_const_mul, ← integral_add (by fun_prop) (by fun_prop)]
  --> ⊢ ∫ (a : Space), 2 * (y.f a * u.f a) ≤ ∫ (a : Space), 1 / ‖a - pt (nuc A)‖ * (u.f a * u.f a) + ‖a - pt (nuc A)‖ * (y.f a * y.f a)
  refine integral_mono_ae (by fun_prop) (Integrable.add (by fun_prop) (by fun_prop)) ?_
  --> ⊢ (fun a => 2 * (y.f a * u.f a)) ≤ᵐ[volume] fun a => …
  filter_upwards [Measure.ae_ne volume (pt (nuc A))] with x hx
  --> x : Space;  hx : x ≠ pt (nuc A)
  --> ⊢ 2 * (y.f x * u.f x) ≤ 1 / ‖x - pt (nuc A)‖ * (u.f x * u.f x) + ‖x - pt (nuc A)‖ * (y.f x * y.f x)
  have := posR.amgm (norm_sub_pos_iff.2 hx) (y.f x) (u.f x)
  --> this : 2 * (BR (y.f x)) (u.f x) ≤ ‖x - pt (nuc A)‖ * (BR (y.f x)) (y.f x) + 1 / ‖x - pt (nuc A)‖ * (BR (u.f x)) (u.f x)
  simp only [BR_apply] at this; /-> this : 2 * (y.f x * u.f x) ≤ ‖x - pt (nuc A)‖ * (y.f x * y.f x) + 1 / ‖x - pt (nuc A)‖ * (u.f x * u.f x) -/ linarith
theorem nsq (x : Space) : ‖x‖ ^ 2 = x 0 ^ 2 + x 1 ^ 2 + x 2 ^ 2 := by
  simp [EuclideanSpace.norm_sq_eq, Fin.sum_univ_three]
theorem gd0 (p x) : qm_gauss_derivative 0 p x = 1 := by rw [qm_gauss_derivative]; simp
theorem gd1 (p x) : qm_gauss_derivative 1 p x = -2 * p * x := by rw [qm_gauss_derivative]; simp
theorem gd2 (p x) : qm_gauss_derivative 2 p x = -2 * p * (x * (-2 * p * x) + 1) := by rw [qm_gauss_derivative]; simp [gd0, gd1]
theorem swap_int {g : Space → ℝ} (hg : Test g) {k : ℝ → Space → ℝ} (hk : Continuous fun z : ℝ × Space => k z.1 z.2)
    {m : ℝ} (hm : 0 ≤ m) : ∫ y, (∫ t in (0:ℝ)..m, k t y) * g y = ∫ t in (0:ℝ)..m, ∫ y, k t y * g y := …  -- left out, as it's proved elsewhere
theorem heat {f : Space → ℝ} (hf : Test f) (p : ℝ) :
    ∫ y, exp (-p * ‖y‖ ^ 2) * lap f y = ∫ y, (4 * p ^ 2 * ‖y‖ ^ 2 - 6 * p) * exp (-p * ‖y‖ ^ 2) * f y := by
  have c0 : ContDiff ℝ 1 fun y : Space => ‖y‖ ^ 2 := contDiff_norm_sq ℝ
  have c1 : ContDiff ℝ 1 fun y : Space => exp (-p * ‖y‖ ^ 2) := (contDiff_const.mul c0).exp
  have e0 : hermiteGauss p 0 = fun y => exp (-p * ‖y‖ ^ 2) := by ext; /-> x✝ : Space  ⊢ hermiteGauss p 0 x✝ = rexp (-p * ‖x✝‖ ^ 2) -/ simp [hermiteGauss, gd0, gd1, gd2]
  have e1 (k) : hermiteGauss p (0 + Pi.single k 1) = fun y => -2 * p * y k * exp (-p * ‖y‖ ^ 2) := by
    ext; /-> x✝ : Space  ⊢ hermiteGauss p (0 + Pi.single k 1) x✝ = -2 * p * x✝.ofLp k * rexp (-p * ‖x✝‖ ^ 2) -/ fin_cases k <;> simp [hermiteGauss, gd0, gd1, gd2, Fin.prod_univ_three]
  have (k : Fin 3) : ∫ y, exp (-p * ‖y‖ ^ 2) * pd (unit k) (pd (unit k) f) y =
      ∫ y, hermiteGauss p (0 + Pi.single k 1 + Pi.single k 1) y * f y := by
    rw [(hf.pd _).by_parts c1, ← e0]
    --> ⊢ -∫ (x : Space), pd (unit k) (hermiteGauss p 0) x * pd (unit k) f x = …
    simp only [pd_hermiteGauss]
    --> ⊢ -∫ (x : Space), hermiteGauss p (0 + Pi.single k 1) x * pd (unit k) f x = …
    rw [hf.by_parts (by rw [e1]; /-> ⊢ ContDiff ℝ 1 fun y => -2 * p * y.ofLp k * rexp (-p * ‖y‖ ^ 2) -/ exact ContDiff.mul (by fun_prop) c1)]
    --> ⊢ - -∫ (x : Space), pd (unit k) (hermiteGauss p (0 + Pi.single k 1)) x * f x = …
    simp only [pd_hermiteGauss, neg_neg]
  simp only [lap, mul_sum]
  --> ⊢ ∫ (y : Space), ∑ i, rexp (-p * ‖y‖ ^ 2) * pd (unit i) (pd (unit i) f) y = …
  rw [integral_finsetSum _ fun k _ => ((hf.pd _).pd _).integrable_mul c1.continuous]
  --> ⊢ ∑ i, ∫ (a : Space), rexp (-p * ‖a‖ ^ 2) * pd (unit i) (pd (unit i) f) a = …
  simp only [this]
  --> ⊢ ∑ x, ∫ (y : Space), hermiteGauss p (0 + Pi.single x 1 + Pi.single x 1) y * f y = …
  rw [← integral_finsetSum _ fun k _ => hf.integrable_mul (by fun_prop)]
  --> ⊢ ∫ (a : Space), ∑ i, hermiteGauss p (0 + Pi.single i 1 + Pi.single i 1) a * f a = …
  congr 1; ext y
  --> y : Space  ⊢ ∑ i, hermiteGauss p (0 + Pi.single i 1 + Pi.single i 1) y * f y = …
  simp [hermiteGauss, gd0, gd1, gd2, Fin.prod_univ_three, Fin.sum_univ_three, nsq]; ring
theorem fund0 {f : Space → ℝ} (hf : Test f) : ∫ y, 1 / ‖y‖ * lap f y = -4 * π * f 0 := …  -- left out, as it's proved elsewhere
theorem fund {f : Space → ℝ} (hf : Test f) (x : Space) : ∫ y, lap f y / ‖x - y‖ = -4 * π * f x := by
  have := fund0 (f := fun y => f (y - -x)) ⟨hf.smooth.comp (by fun_prop), hf.compact.comp_homeomorph (Homeomorph.subRight (-x))⟩
  have e (v) (g : Space → ℝ) : pd v (fun y => g (y - -x)) = fun y => pd v g (y - -x) := funext fun _ => pd_translate _
  simp only [lap, e, zero_sub, neg_neg] at this
  rw [← this, ← integral_sub_right_eq_self _ (-x)]
  simp [lap, div_eq_inv_mul]
theorem csT0 (u y : O) (hf : Test u.f) : 2 * S y u ≤ T u u + TI y y := by
  have := coulomb_tangent_le y.tr.rapid (hf.lap.rapid.const_mul (-1 / 2))
  --> this : (2 * ∫ (x : Space) (y_1 : Space), y.f x * (-1 / 2 * lap u.f y_1) / ‖x - y_1‖) - ∫ (x : Space) (y : Space), -1 / 2 * lap u.f x * (-1 / 2 * lap u.f y) / ‖x - y‖ ≤ ∫ (x : Space) (y_1 : Space), y.f x * y.f y_1 / ‖x - y_1‖
  have e (g : Space → ℝ) : ∫ x, ∫ z, g x * (-1 / 2 * lap u.f z) / ‖x - z‖ = 2 * π * ∫ x, g x * u.f x := by
    simp only [mul_div_assoc, integral_const_mul, fund hf]
    --> ⊢ ∫ (x : Space), g x * (-1 / 2 * (-4 * π * u.f x)) = 2 * π * ∫ (x : Space), g x * u.f x
    rw [← integral_const_mul]; congr 1; ext; /-> x✝ : Space  ⊢ g x✝ * (-1 / 2 * (-4 * π * u.f x✝)) = 2 * π * (g x✝ * u.f x✝) -/ ring
  have t : ∫ x, -1 / 2 * lap u.f x * u.f x = T u u := by
    rw [T_eq, form₁_eq (by fun_prop) u.tr u.tr]
    --> ⊢ … = ∑ k, (∫ (x : Space), pd (unit k) u.f x * pd (unit k) u.f x) / 2 + ∫ (x : Space), 0 * (u.f x * u.f x)
    simp only [mul_assoc, integral_const_mul, lap, sum_mul, zero_mul, integral_zero, add_zero]
    --> ⊢ -1 / 2 * ∫ (a : Space), ∑ i, pd (unit i) (pd (unit i) u.f) a * u.f a = …
    rw [integral_finsetSum _ fun k _ => hf.integrable_mul ((hf.pd _).pd _).continuous, mul_sum]
    --> ⊢ ∑ i, -1 / 2 * ∫ (a : Space), … = …
    refine sum_congr rfl fun k _ => ?_
    --> k : Fin 3;  x✝ : k ∈ univ  ⊢ -1 / 2 * ∫ (a : Space), pd (unit k) (pd (unit k) u.f) a * u.f a = …
    rw [QM.by_parts (hf.pd _).tempered u.tr]; /-> ⊢ … = (-∫ (x : Space), pd (unit k) (pd (unit k) u.f) x * u.f x) / 2 -/ ring
  rw [e, e, t, ← S_eq] at this
  --> this : 2 * (2 * π * (S y) u) - 2 * π * (T u) u ≤ ∫ (x : Space) (y_1 : Space), y.f x * y.f y_1 / ‖x - y_1‖
  rw [TI_eq, ← sub_le_iff_le_add', le_div_iff₀ (by positivity)]; /-> ⊢ (2 * (S y) u - (T u) u) * (2 * π) ≤ ∫ (x : Space) (y_1 : Space), y.f x * y.f y_1 / ‖x - y_1‖ -/ linarith
theorem csT (u y : O) : 2 * S y u ≤ T u u + TI y y := by
  have i0 : 0 ≤ TI y y := by simpa using csT0 0 y Test.zero
  refine le_of_forall_pos_le_add fun e he => ?_
  --> e : ℝ;  he : 0 < e  ⊢ 2 * (S y) u ≤ (T u) u + (TI y) y + e
  obtain ⟨d, hd⟩ : ∃ d, d = TI y y + e := ⟨_, rfl⟩
  have d0 : 0 < d := by linarith
  have := u.tr.le_form₁ (v := fun _ => 0) (s := {0}) (u := fun _ : ℕ => y.f) (c := fun _ => -(1 / d)) (e := 0)
    (by fun_prop) (fun _ _ => y.tr.weight) fun g hg => by
      --> g : Space → ℝ;  hg : Test g
      --> ⊢ (0 * ∫ (x : Space), g x ^ 2) - ∑ a ∈ {0}, -(1 / d) * (∫ (x : Space), y.f x * g x) ^ 2 ≤ form₁ (fun x => 0) g g
      have := csT0 (.mk g hg.trial) ((S y (.mk g hg.trial) / d) • y) hg
      --> this : 2 * (S (((S y) (O.mk g ⋯) / d) • y)) (O.mk g ⋯) ≤ (T (O.mk g ⋯)) (O.mk g ⋯) + (TI (((S y) (O.mk g ⋯) / d) • y)) (((S y) (O.mk g ⋯) / d) • y)
      simp only [map_smul, LinearMap.smul_apply, smul_eq_mul] at this
      --> this : 2 * ((S y) (O.mk g ⋯) / d * (S y) (O.mk g ⋯)) ≤ (T (O.mk g ⋯)) (O.mk g ⋯) + (S y) (O.mk g ⋯) / d * ((S y) (O.mk g ⋯) / d * (TI y) y)
      simp only [S_eq, T_eq, O.mk_f, sum_singleton] at this ⊢
      --> this : 2 * ((∫ (x : Space), y.f x * g x) / d * ∫ (x : Space), y.f x * g x) ≤ form₁ (fun x => 0) g g + (∫ (x : Space), y.f x * g x) / d * ((∫ (x : Space), y.f x * g x) / d * (TI y) y)
      --> ⊢ (0 * ∫ (x : Space), g x ^ 2) - -(1 / d) * (∫ (x : Space), y.f x * g x) ^ 2 ≤ form₁ (fun x => 0) g g
      generalize ∫ x, y.f x * g x = s at *
      --> s : ℝ;  this : 2 * (s / d * s) ≤ form₁ (fun x => 0) g g + s / d * (s / d * (TI y) y)
      --> ⊢ (0 * ∫ (x : Space), g x ^ 2) - -(1 / d) * s ^ 2 ≤ form₁ (fun x => 0) g g
      obtain ⟨t, rfl⟩ : ∃ t, s = t * d := ⟨s / d, by field_simp⟩
      --> ⊢ (0 * ∫ (x : Space), g x ^ 2) - -(1 / d) * (t * d) ^ 2 ≤ form₁ (fun x => 0) g g
      rw [mul_div_cancel_right₀ _ d0.ne'] at this
      --> this : 2 * (t * (t * d)) ≤ form₁ (fun x => 0) g g + t * (t * (TI y) y)
      have : -(1 / d) * (t * d) ^ 2 = -(t ^ 2 * d) := by field_simp
      rw [this]; subst hd; /-> d0 : 0 < (TI y) y + e;  this✝ : 2 * (t * (t * ((TI y) y + e))) ≤ form₁ (fun x => 0) g g + t * (t * (TI y) y);  this : -(1 / ((TI y) y + e)) * (t * ((TI y) y + e)) ^ 2 = -(t ^ 2 * ((TI y) y + e))  ⊢ (0 * ∫ (x : Space), g x ^ 2) - -(t ^ 2 * ((TI y) y + e)) ≤ form₁ (fun x => 0) g g -/ nlinarith [mul_nonneg (sq_nonneg t) he.le]
  --> this : (0 * ∫ (x : Space), u.f x ^ 2) - ∑ a ∈ {0}, -(1 / d) * (∫ (x : Space), y.f x * u.f x) ^ 2 ≤ form₁ (fun x => 0) u.f u.f
  simp only [sum_singleton, ← S_eq, ← T_eq] at this
  --> this : (0 * ∫ (x : Space), u.f x ^ 2) - -(1 / d) * (S y) u ^ 2 ≤ (T u) u
  have a := posR.amgm d0 1 (S y u)
  --> a : 2 * (BR 1) ((S y) u) ≤ d * (BR 1) 1 + 1 / d * (BR ((S y) u)) ((S y) u)
  simp only [BR_apply] at a; /-> a : 2 * (1 * (S y) u) ≤ d * (1 * 1) + 1 / d * ((S y) u * (S y) u) -/ linarith
section
variable {w v : ℝ} {P Q C : Space}
def cl (w : ℝ) (P x : Space) : ℝ := (√(π * w) ^ 3)⁻¹ * hermiteGauss (1 / w) ![0, 0, 0] (P - x)
theorem hg0 (p : ℝ) (X : Space) : hermiteGauss p ![0, 0, 0] X = exp (-p * ‖X‖ ^ 2) := by
  simp [hermiteGauss, gd0, gd1, gd2, Fin.prod_univ_three]
theorem bz_eq (x : ℝ) : bz x = 2 / √π * boys 0 x := by
  unfold bz; split_ifs with h
  --> h : x > 9765625e-10  ⊢ ercf x = 2 / √π * boys 0 x
  · have h : 0 < x := by linarith
    have := softCoulomb_eq_erf 1 (sqrt_pos.2 h).ne'
    --> this : softCoulomb 1 √x = erf (1 * √x) / √x
    simpa [ercf, softCoulomb_eq_boys, sq_sqrt h.le] using this.symm
  --> h : ¬x > 9765625e-10  ⊢ 2 * isp * boys 0 x = 2 / √π * boys 0 x
  · simp only [isp]; /-> ⊢ 2 * (1 / √π) * boys 0 x = 2 / √π * boys 0 x -/ ring
theorem int_hg {p : ℝ} (hp : 0 < p) (l) : ∫ x, hermiteGauss p l (P - x) = √(π / p) ^ 3 * hermiteGauss 0 l P := by
  have e (X : Space) : hermiteGauss 0 0 X = 1 := by simp [hermiteGauss, gd0, gd1, gd2]
  simpa [e] using hermiteGauss_overlap (l := l) (m := 0) (P := P) (Q := 0) hp le_rfl
theorem int_cl (hw : 0 < w) : ∫ x, cl w P x = 1 := by
  simp only [cl, integral_const_mul, int_hg (one_div_pos.2 hw)]
  --> ⊢ (√(π * w) ^ 3)⁻¹ * (√(π / (1 / w)) ^ 3 * hermiteGauss 0 ![0, 0, 0] P) = 1
  rw [hg0, div_div_eq_mul_div, div_one]; simp only [neg_zero, zero_mul, exp_zero]; /-> ⊢ (√(π * w) ^ 3)⁻¹ * (√(π * w) ^ 3 * 1) = 1 -/ field_simp
theorem cl_coul (hw : 0 < w) : ∫ x, 1 / ‖x - C‖ * cl w P x = coul w (‖P - C‖ ^ 2) := by
  simp only [cl, mul_left_comm _ (_⁻¹), integral_const_mul, hermiteGauss_coulomb (one_div_pos.2 hw), hermiteCoulomb_zero,
    ← nsq, coul, bz_eq]
  --> ⊢ (√(π * w) ^ 3)⁻¹ * (2 * π / (1 / w) * ((-2 * (1 / w)) ^ 0 * boys 0 (1 / w * ‖P - C‖ ^ 2))) = 2 / √π * boys 0 (‖P - C‖ ^ 2 / w) / √w
  rw [one_div_mul_eq_div, pow_succ, sq_sqrt (by positivity), sqrt_mul pi_pos.le]; /-> ⊢ (π * w * (√π * √w))⁻¹ * (2 * π / (1 / w) * ((-2 * (1 / w)) ^ 0 * boys 0 (‖P - C‖ ^ 2 / w))) = … -/ field_simp
theorem cl_sq (hw : 0 < w) {K : Space → ℝ} (hK : Weight K) {J : (Fin 3 → ℕ) → ℝ}
    (hJ : ∀ l, ∫ x, K x * hermiteGauss (1 / w) l (P - x) = J l) : ∫ x, K x * ‖x - C‖ ^ 2 * cl w P x =
    (√(π * w) ^ 3)⁻¹ * ((‖P - C‖ ^ 2 + 3 * w / 2) * J ![0, 0, 0] + w * ((P - C) 0 * J ![1, 0, 0] + (P - C) 1 * J ![0, 1, 0] +
      (P - C) 2 * J ![0, 0, 1]) + w ^ 2 / 4 * (J ![2, 0, 0] + J ![0, 2, 0] + J ![0, 0, 2])) := by
  have := integral_finsetSum (μ := volume) univ fun (i : Fin 7) _ => (hK.mul_rapid (HermiteGaussian.rapid (P := P)
    (l := ![![0, 0, 0], ![1, 0, 0], ![0, 1, 0], ![0, 0, 1], ![2, 0, 0], ![0, 2, 0], ![0, 0, 2]] i) (one_div_pos.2 hw))).integrable.const_mul
    ((√(π * w) ^ 3)⁻¹ * ![‖P - C‖ ^ 2 + 3 * w / 2, w * (P - C) 0, w * (P - C) 1, w * (P - C) 2, w ^ 2 / 4, w ^ 2 / 4, w ^ 2 / 4] i)
  simp only [integral_const_mul, hJ] at this
  simp only [cl]
  --> ⊢ ∫ (x : Space), K x * ‖x - C‖ ^ 2 * ((√(π * w) ^ 3)⁻¹ * hermiteGauss (1 / w) ![0, 0, 0] (P - x)) = …
  generalize (√(π * w) ^ 3)⁻¹ = c at *
  --> c : ℝ  ⊢ ∫ (x : Space), K x * ‖x - C‖ ^ 2 * (c * …) = c * …
  simp only [Fin.sum_univ_seven, Matrix.cons_val] at this
  refine Eq.trans ?_ (this.trans (by ring))
  congr 1; ext x
  --> x : Space  ⊢ (long)
  simp only [hermiteGauss]
  generalize exp _ = e
  --> e : ℝ  ⊢ (long)
  simp [gd0, gd1, gd2, Fin.prod_univ_three, nsq]; field_simp; ring
theorem cl_mom (hw : 0 < w) : ∫ x, ‖x - C‖ ^ 2 * cl w P x = ‖P - C‖ ^ 2 + 3 * w / 2 := by
  have := cl_sq (P := P) (C := C) hw (K := fun _ => 1) (by fun_prop) (J := fun l => √(π * w) ^ 3 * hermiteGauss 0 l P)
    fun l => by simp only [one_mul, int_hg (one_div_pos.2 hw), div_div_eq_mul_div, div_one]
  have h : 0 < √(π * w) := by positivity
  generalize √(π * w) = c at *
  --> c : ℝ;  h : 0 < c
  simp [hermiteGauss, gd0, gd1, gd2, Fin.prod_univ_three] at this
  --> this : ∫ (x : Space), ‖x - C‖ ^ 2 * cl w P x = (c ^ 3)⁻¹ * ((‖P - C‖ ^ 2 + 3 * w / 2) * c ^ 3)
  rw [this]; /-> ⊢ (c ^ 3)⁻¹ * ((‖P - C‖ ^ 2 + 3 * w / 2) * c ^ 3) = ‖P - C‖ ^ 2 + 3 * w / 2 -/ field_simp
theorem cl_dst (hw : 0 < w) : ∫ x, ‖x - C‖ * cl w P x = dst w (‖P - C‖ ^ 2) := by
  have := cl_sq (P := P) (C := C) hw (K := fun x => 1 / ‖x - C‖) (by fun_prop) fun l => hermiteGauss_coulomb (one_div_pos.2 hw)
  have e (r : ℝ) : 1 / r * r ^ 2 = r := by by_cases h : r = 0; simp [h]; /-> h : ¬r = 0 -/ field_simp
  generalize P - C = X at *
  --> X : Space  ⊢ ∫ (x : Space), ‖x - C‖ * cl w P x = dst w (‖X‖ ^ 2)
  simp only [e, hermiteCoulomb_succ_x, hermiteCoulomb_succ_y, hermiteCoulomb_succ_z, hermiteCoulomb_zero, ← nsq, Nat.reduceSub, Nat.reduceAdd] at this
  rw [this, one_div_mul_eq_div]
  simp only [dst, bz_eq, isp]
  have b0 := boys_succ 0 (‖X‖ ^ 2 / w)
  --> b0 : (2 * ↑0 + 1) * boys 0 (‖X‖ ^ 2 / w) = 2 * (‖X‖ ^ 2 / w) * boys (0 + 1) (‖X‖ ^ 2 / w) + rexp (-(‖X‖ ^ 2 / w))
  --> ⊢ (long)
  have b1 := boys_succ 1 (‖X‖ ^ 2 / w)
  --> b1 : (2 * ↑1 + 1) * boys 1 (‖X‖ ^ 2 / w) = 2 * (‖X‖ ^ 2 / w) * boys (1 + 1) (‖X‖ ^ 2 / w) + rexp (-(‖X‖ ^ 2 / w))
  --> ⊢ (long)
  have h : (√(π * w) ^ 3)⁻¹ = √w / √π / (π * w ^ 2) := by
    rw [pow_succ, sq_sqrt (by positivity), sqrt_mul pi_pos.le]; field_simp; /-> ⊢ w = √w ^ 2 -/ rw [sq_sqrt hw.le]
  simp only [Nat.reduceAdd] at b0 b1
  --> b0 : (2 * ↑0 + 1) * boys 0 (‖X‖ ^ 2 / w) = 2 * (‖X‖ ^ 2 / w) * boys 1 (‖X‖ ^ 2 / w) + rexp (-(‖X‖ ^ 2 / w))
  --> b1 : (2 * ↑1 + 1) * boys 1 (‖X‖ ^ 2 / w) = 2 * (‖X‖ ^ 2 / w) * boys 2 (‖X‖ ^ 2 / w) + rexp (-(‖X‖ ^ 2 / w))
  --> ⊢ (long)
  generalize boys 0 _ = f0 at *; generalize boys 1 _ = f1 at *; generalize boys 2 _ = f2 at *; generalize exp _ = ex at *
  --> f0 f1 f2 ex : ℝ;  b0 : (2 * ↑0 + 1) * boys 0 (‖X‖ ^ 2 / w) = 2 * (‖X‖ ^ 2 / w) * f1 + ex
  --> b1 : (2 * ↑1 + 1) * f1 = 2 * (‖X‖ ^ 2 / w) * boys 2 (‖X‖ ^ 2 / w) + ex  ⊢ (long)
  rw [h]; simp only [nsq] at b0 b1 ⊢
  --> b0 : (2 * ↑0 + 1) * boys 0 ((X.ofLp 0 ^ 2 + X.ofLp 1 ^ 2 + X.ofLp 2 ^ 2) / w) = 2 * ((X.ofLp 0 ^ 2 + X.ofLp 1 ^ 2 + X.ofLp 2 ^ 2) / w) * f1 + ex
  --> b1 : (2 * ↑1 + 1) * f1 = 2 * ((X.ofLp 0 ^ 2 + X.ofLp 1 ^ 2 + X.ofLp 2 ^ 2) / w) * boys 2 ((X.ofLp 0 ^ 2 + X.ofLp 1 ^ 2 + X.ofLp 2 ^ 2) / w) + ex
  --> ⊢ (long)
  linear_combination (norm := (push_cast; field_simp; ring)) √w / √π * (2 * b0 - b1)
theorem cl_pair (hw : 0 < w) (hv : 0 < v) {K : Space → ℝ} (hK : Weight K) (a b : ℝ) :
    ∫ x, ∫ y, a * cl w P x * (b * cl v Q y) * K (x - y) = a * b * ∫ x, K (x - Q) * cl (w + v) P x := by
  have := hermiteGauss_interaction (l := ![0, 0, 0]) (m := ![0, 0, 0]) (P := P) (Q := Q) (one_div_pos.2 hw) (one_div_pos.2 hv) hK
  --> this : ∫ (x : Space) (y : Space), hermiteGauss (1 / w) ![0, 0, 0] (P - x) * hermiteGauss (1 / v) ![0, 0, 0] (Q - y) * K (x - y) = (-1) ^ (![0, 0, 0] 0 + ![0, 0, 0] 1 + ![0, 0, 0] 2) * √(π / (1 / w + 1 / v)) ^ 3 * ∫ (x : Space), K (x - Q) * hermiteGauss (1 / w * (1 / v) / (1 / w + 1 / v)) (![0, 0, 0] + ![0, 0, 0]) (P - x)
  rw [show 1 / w * (1 / v) / (1 / w + 1 / v) = 1 / (w + v) by field_simp; /-> ⊢ w + v = v + w -/ ring,
    show (![0, 0, 0] + ![0, 0, 0] : Fin 3 → ℕ) = ![0, 0, 0] by simp,
    show π / (1 / w + 1 / v) = π * w * (π * v) / (π * (w + v)) by field_simp; ring, sqrt_div (by positivity), sqrt_mul (by positivity)] at this
  --> this : … = … * (√(π * w) * √(π * v) / √(π * (w + v))) ^ 3 * ∫ (x : Space), K (x - Q) * hermiteGauss (1 / (w + v)) ![0, 0, 0] (P - x)
  have e (c d f g k : ℝ) : a * (c * f) * (b * (d * g)) * k = a * b * c * d * (f * g * k) := by ring
  simp only [cl, e, integral_const_mul, this, mul_left_comm (K _), Matrix.cons_val, add_zero, pow_zero]
  --> ⊢ a * b * (√(π * w) ^ 3)⁻¹ * (√(π * v) ^ 3)⁻¹ * (1 * (√(π * w) * √(π * v) / √(π * (w + v))) ^ 3 * ∫ (x : Space), K (x - Q) * hermiteGauss (1 / (w + v)) ![0, 0, 0] (P - x)) = a * b * ((√(π * (w + v)) ^ 3)⁻¹ * ∫ (a : Space), K (a - Q) * hermiteGauss (1 / (w + v)) ![0, 0, 0] (P - a))
  generalize (∫ x : Space, K (x - Q) * _) = I
  --> I : ℝ  ⊢ … * (… * I) = a * b * ((√(π * (w + v)) ^ 3)⁻¹ * I)
  field_simp
end
theorem ze_pos (a) : 0 < ze a := exp_pos _
theorem pw_pos (a b) : 0 < pw a b := one_div_pos.2 (add_pos (ze_pos a) (ze_pos b))
def z (a : ℕ) : O := .mk (fun x => zn a * exp (-ze a * ‖x - pt (zc a)‖ ^ 2))
  ((Trial.gaussian (A := fun x : Space => x - pt (zc a)) (by fun_prop) (ze_pos a)).const_mul _)
theorem z_f (a) : (z a).f = fun x => zn a * exp (-ze a * ‖x - pt (zc a)‖ ^ 2) := rfl
theorem pt_sq (c d : ℕ → ℝ) : ‖pt c - pt d‖ ^ 2 = (c 0 - d 0) ^ 2 + (c 1 - d 1) ^ 2 + (c 2 - d 2) ^ 2 := by
  simp [nsq, pt]
theorem zz (a b x) : (z a).f x * (z b).f x = mS a b * cl (pw a b) (pt (pc a b)) x := by
  have ha := ze_pos a; have hb := ze_pos b; have hw := pw_pos a b
  --> ha : 0 < ze a;  hb : 0 < ze b;  hw : 0 < pw a b
  have : exp (-ze a * ‖x - pt (zc a)‖ ^ 2) * exp (-ze b * ‖x - pt (zc b)‖ ^ 2) =
      exp (-(ze a * ze b * pw a b * zd a b)) * exp (-(1 / pw a b) * ‖pt (pc a b) - x‖ ^ 2) := by
    rw [← exp_add, ← exp_add]; congr 1
    --> ⊢ -ze a * ‖x - pt (zc a)‖ ^ 2 + -ze b * ‖x - pt (zc b)‖ ^ 2 = -(ze a * ze b * pw a b * zd a b) + -(1 / pw a b) * ‖pt (pc a b) - x‖ ^ 2
    simp [nsq, pt, zd, pc, pw]; field_simp; ring
  simp only [z_f, mS, cl, hg0]
  --> ⊢ zn a * rexp (-ze a * ‖x - pt (zc a)‖ ^ 2) * (zn b * rexp (-ze b * ‖x - pt (zc b)‖ ^ 2)) = zn a * zn b * √(π * pw a b) ^ 3 * rexp (-(ze a * ze b * pw a b * zd a b)) * ((√(π * pw a b) ^ 3)⁻¹ * rexp (-(1 / pw a b) * ‖pt (pc a b) - x‖ ^ 2))
  have h : √(π * pw a b) ^ 3 * (√(π * pw a b) ^ 3)⁻¹ = 1 := by field_simp
  linear_combination zn a * zn b * (this - exp (-(ze a * ze b * pw a b * zd a b)) * exp (-(1 / pw a b) * ‖pt (pc a b) - x‖ ^ 2) * h)
theorem wf_z (w hw a b) : wf w hw (z a) (z b) = mS a b * ∫ x, w x * cl (pw a b) (pt (pc a b)) x := by
  simp only [wf_eq, zz, mul_left_comm _ (mS a b), integral_const_mul]
theorem mS_eq (a b) : mS a b = S (z a) (z b) := by simp [S, wf_z, int_cl (pw_pos a b)]
theorem mV_eq (A a b) : mV A a b = VA A (z a) (z b) := by rw [VA, wf_z, cl_coul (pw_pos a b), pt_sq]; /-> ⊢ mV A a b = mS a b * coul (pw a b) ((pc a b 0 - nuc A 0) ^ 2 + (pc a b 1 - nuc A 1) ^ 2 + (pc a b 2 - nuc A 2) ^ 2) -/ rfl
theorem mR_eq (A a b) : mR A a b = RA A (z a) (z b) := by rw [RA, wf_z, cl_dst (pw_pos a b), pt_sq]; /-> ⊢ mR A a b = mS a b * dst (pw a b) ((pc a b 0 - nuc A 0) ^ 2 + (pc a b 1 - nuc A 1) ^ 2 + (pc a b 2 - nuc A 2) ^ 2) -/ rfl
theorem mT_eq (a b) : mT a b = T (z a) (z b) := by
  have d (a k x) : pd (unit k) (z a).f x = -2 * ze a * (x k - pt (zc a) k) * (z a).f x := by
    rw [z_f, pd_const_mul, pd_exp (((differentiableAt_fun_id.sub_const _).norm_sq ℝ).const_mul _), pd_const_mul, pd_norm_sq]; /-> ⊢ zn a * (rexp (-ze a * ‖x - pt (zc a)‖ ^ 2) * (-ze a * (2 * (x.ofLp k - (pt (zc a)).ofLp k)))) = … * (fun x => zn a * rexp (-ze a * ‖x - pt (zc a)‖ ^ 2)) x -/ ring
  have : T (z a) (z b) = ze a * ze b * (wf (fun x => ‖x - pt (zc a)‖ ^ 2) (by fun_prop) (z a) (z b) +
      wf (fun x => ‖x - pt (zc b)‖ ^ 2) (by fun_prop) (z a) (z b) - wf (fun _ => zd a b) (by fun_prop) (z a) (z b)) := by
    simp only [wf_eq, T_eq, form₁, d]
    --> ⊢ ∫ (x : Space), ∑ x_1, -2 * ze a * (x.ofLp x_1 - (pt (zc a)).ofLp x_1) * (z a).f x * (-2 * ze b * (x.ofLp x_1 - (pt (zc b)).ofLp x_1) * (z b).f x) / 2 + 0 * ((z a).f x * (z b).f x) = ze a * ze b * (((∫ (x : Space), ‖x - pt (zc a)‖ ^ 2 * ((z a).f x * (z b).f x)) + ∫ (x : Space), ‖x - pt (zc b)‖ ^ 2 * ((z a).f x * (z b).f x)) - ∫ (x : Space), zd a b * ((z a).f x * (z b).f x))
    rw [← integral_add (by fun_prop) (by fun_prop), ← integral_sub (by fun_prop) (by fun_prop), ← integral_const_mul]
    --> ⊢ … = ∫ (a_1 : Space), ze a * ze b * (‖a_1 - pt (zc a)‖ ^ 2 * ((z a).f a_1 * (z b).f a_1) + ‖a_1 - pt (zc b)‖ ^ 2 * ((z a).f a_1 * (z b).f a_1) - zd a b * ((z a).f a_1 * (z b).f a_1))
    congr 1; ext x; simp [Fin.sum_univ_three, nsq, pt, zd]; ring
  --> this : (T (z a)) (z b) = ze a * ze b * (((wf (fun x => ‖x - pt (zc a)‖ ^ 2) ⋯) (z a)) (z b) + ((wf (fun x => ‖x - pt (zc b)‖ ^ 2) ⋯) (z a)) (z b) - ((wf (fun x => zd a b) ⋯) (z a)) (z b))
  have ha := ze_pos a; have hb := ze_pos b
  --> ha : 0 < ze a;  hb : 0 < ze b
  simp only [this, wf_z, cl_mom (pw_pos a b), integral_const_mul, int_cl (pw_pos a b), pt_sq]
  --> ⊢ mT a b = ze a * ze b * (mS a b * ((pc a b 0 - zc a 0) ^ 2 + (pc a b 1 - zc a 1) ^ 2 + (pc a b 2 - zc a 2) ^ 2 + 3 * pw a b / 2) + mS a b * ((pc a b 0 - zc b 0) ^ 2 + (pc a b 1 - zc b 1) ^ 2 + (pc a b 2 - zc b 2) ^ 2 + 3 * pw a b / 2) - mS a b * (zd a b * 1))
  simp only [mT, pc, pw, zd]; field_simp; ring
theorem mI_eq (a b) : mI a b = TI (z a) (z b) := by
  have e (a x) : (z a).f x = zq a * cl (1 / ze a) (pt (zc a)) x := by
    have := ze_pos a
    --> this : 0 < ze a
    simp only [z_f, zq, cl, hg0, one_div_one_div, norm_sub_rev x]; /-> ⊢ zn a * rexp (-ze a * ‖pt (zc a) - x‖ ^ 2) = zn a * √(π * (1 / ze a)) ^ 3 * ((√(π * (1 / ze a)) ^ 3)⁻¹ * rexp (-ze a * ‖pt (zc a) - x‖ ^ 2)) -/ field_simp
  have ha := one_div_pos.2 (ze_pos a); have hb := one_div_pos.2 (ze_pos b)
  --> ha : 0 < 1 / ze a;  hb : 0 < 1 / ze b
  have := cl_pair (P := pt (zc a)) (Q := pt (zc b)) ha hb (K := fun x => 1 / ‖x‖) (by fun_prop) (zq a) (zq b)
  --> this : ∫ (x : Space) (y : Space), zq a * cl (1 / ze a) (pt (zc a)) x * (zq b * cl (1 / ze b) (pt (zc b)) y) * (1 / ‖x - y‖) = zq a * zq b * ∫ (x : Space), 1 / ‖x - pt (zc b)‖ * cl (1 / ze a + 1 / ze b) (pt (zc a)) x
  simp only [cl_coul (add_pos ha hb), mul_one_div, ← e, pt_sq] at this
  --> this : ∫ (x : Space) (y : Space), (z a).f x * (z b).f y / ‖x - y‖ = zq a * zq b * coul (1 / ze a + 1 / ze b) ((zc a 0 - zc b 0) ^ 2 + (zc a 1 - zc b 1) ^ 2 + (zc a 2 - zc b 2) ^ 2)
  rw [TI_eq, this]; /-> ⊢ mI a b = zq a * zq b * coul (1 / ze a + 1 / ze b) ((zc a 0 - zc b 0) ^ 2 + (zc a 1 - zc b 1) ^ 2 + (zc a 2 - zc b 2) ^ 2) / (2 * π) -/ rfl
theorem r12_eq (a b c d) : r12 a b c d =
    ∫ y : Config 2, ‖y 0 - y 1‖ * ((z a).f (y 0) * (z b).f (y 1) * ((z c).f (y 0) * (z d).f (y 1))) := by
  have := cl_pair (P := pt (pc a c)) (Q := pt (pc b d)) (pw_pos a c) (pw_pos b d) (K := fun x => ‖x‖) (by fun_prop) (mS a c) (mS b d)
  --> this : ∫ (x : Space) (y : Space), mS a c * cl (pw a c) (pt (pc a c)) x * (mS b d * cl (pw b d) (pt (pc b d)) y) * ‖x - y‖ = mS a c * mS b d * ∫ (x : Space), ‖x - pt (pc b d)‖ * cl (pw a c + pw b d) (pt (pc a c)) x
  simp only [cl_dst (add_pos (pw_pos a c) (pw_pos b d)), ← zz, pt_sq] at this
  --> this : ∫ (x : Space) (y : Space), (z a).f x * (z c).f x * ((z b).f y * (z d).f y) * ‖x - y‖ = mS a c * mS b d * dst (pw a c + pw b d) ((pc a c 0 - pc b d 0) ^ 2 + (pc a c 1 - pc b d 1) ^ 2 + (pc a c 2 - pc b d 2) ^ 2)
  rw [r12, ← this]
  --> ⊢ ∫ (x : Space) (y : Space), (z a).f x * (z c).f x * ((z b).f y * (z d).f y) * ‖x - y‖ = …
  simp only [mul_comm _ ‖_‖]
  --> ⊢ ∫ (x : Space) (y : Space), ‖x - y‖ * ((z a).f x * (z c).f x * ((z b).f y * (z d).f y)) = …
  rw [← integral_prod _ (HermiteGaussian.integrable_pair (K := fun x => ‖x‖) (ρ := fun x => (z a).f x * (z c).f x)
    (σ := fun x => (z b).f x * (z d).f x) (by fun_prop) (by fun_prop) (by fun_prop)),
    ← Measure.volume_eq_prod, ← (volume_preserving_finTwoArrow Space).integral_comp']
  --> ⊢ ∫ (x : Fin 2 → Space), ‖(MeasurableEquiv.finTwoArrow x).1 - (MeasurableEquiv.finTwoArrow x).2‖ * ((z a).f (MeasurableEquiv.finTwoArrow x).1 * (z c).f (MeasurableEquiv.finTwoArrow x).1 * ((z b).f (MeasurableEquiv.finTwoArrow x).2 * (z d).f (MeasurableEquiv.finTwoArrow x).2)) = …
  congr 1; ext y; simp only [MeasurableEquiv.finTwoArrow_apply]; /-> y : Fin 2 → Space  ⊢ ‖y 0 - y 1‖ * ((z a).f (y 0) * (z c).f (y 0) * ((z b).f (y 1) * (z d).f (y 1))) = … -/ ring
attribute [irreducible] z S T TI
end G
end
end

-- Module Stu
def Stu.Facts : Prop :=
  (∀ «q» : ℕ, «q» < (506 : ℕ) → ((((Numerics.«ql» «q») + (Numerics.«qj» «q»)) < (11 : ℕ)) ∧ (((Numerics.«qk» «q») ≤ ((2 : ℕ) * (Numerics.«ql» «q»))) ∧ ((Numerics.«qi» (Numerics.«ql» «q») (Numerics.«qk» «q») (Numerics.«qj» «q»)) = «q»)))) ∧
  (∀ «l» : ℕ, «l» < (11 : ℕ) → (∀ «k» : ℕ, «k» < (((2 : ℕ) * «l») + (1 : ℕ)) → (∀ «j» : ℕ, «j» < ((11 : ℕ) - «l») → (((Numerics.«qi» «l» «k» «j») < (506 : ℕ)) ∧ (((Numerics.«ql» (Numerics.«qi» «l» «k» «j»)) = «l») ∧ (((Numerics.«qk» (Numerics.«qi» «l» «k» «j»)) = «k») ∧ ((Numerics.«qj» (Numerics.«qi» «l» «k» «j»)) = «j»))))))) ∧
  ((∑ «q» ∈ Finset.range (506 : ℕ), (Numerics.«serr» (Numerics.«ql» «q») (Numerics.«qj» «q»))) ≤ (0.000009 : ℝ)) ∧
  True
section
noncomputable section
namespace G
open Finset QM Real Numerics MeasureTheory
section
variable {k b : ℝ}
def mm (n : ℕ) (k b : ℝ) : ℝ := ∫ r in Set.Ioi 0, r ^ n * exp (-k * r - b * r ^ 2)
theorem mm_int (hk : 0 ≤ k) (hb : 0 < b) (n : ℕ) : IntegrableOn (fun r => r ^ n * exp (-k * r - b * r ^ 2)) (Set.Ioi 0) := by
  refine (integrableOn_rpow_mul_exp_neg_mul_sq hb (s := n) (by linarith [n.cast_nonneg (α := ℝ)])).mono'
    (Continuous.aestronglyMeasurable (by fun_prop)) (ae_restrict_of_forall_mem measurableSet_Ioi fun r (hr : 0 < r) => ?_)
  rw [norm_of_nonneg (by positivity), rpow_natCast]; gcongr; nlinarith
theorem mm_rec (hk : 0 ≤ k) (hb : 0 < b) (n : ℕ) : 2 * b * mm (n + 1) k b + k * mm n k b = n * mm (n - 1) k b + 0 ^ n := by
  have I := mm_int hk hb
  --> I : ∀ (n : ℕ), IntegrableOn (fun r => r ^ n * rexp (-k * r - b * r ^ 2)) (Set.Ioi 0) volume
  have d (r : ℝ) : HasDerivAt (fun r => r ^ n * exp (-k * r - b * r ^ 2)) (n * (r ^ (n - 1) * exp (-k * r - b * r ^ 2)) -
      (2 * b * (r ^ (n + 1) * exp (-k * r - b * r ^ 2)) + k * (r ^ n * exp (-k * r - b * r ^ 2)))) r :=
    ((hasDerivAt_pow n r).fun_mul (((hasDerivAt_id' r).const_mul (-k)).fun_sub ((hasDerivAt_pow 2 r).const_mul b)).exp).congr_deriv (by simp; /-> r : ℝ  ⊢ ↑n * r ^ (n - 1) * rexp (-(k * r) - b * r ^ 2) + r ^ n * (rexp (-(k * r) - b * r ^ 2) * (-k - b * (2 * r))) = ↑n * (r ^ (n - 1) * rexp (-(k * r) - b * r ^ 2)) - (2 * b * (r ^ (n + 1) * rexp (-(k * r) - b * r ^ 2)) + k * (r ^ n * rexp (-(k * r) - b * r ^ 2))) -/ ring)
  have i2 := ((I (n + 1)).const_mul (2 * b)).fun_add ((I n).const_mul k)
  --> i2 : Integrable (fun i => 2 * b * (i ^ (n + 1) * rexp (-k * i - b * i ^ 2)) + k * (i ^ n * rexp (-k * i - b * i ^ 2))) (volume.restrict (Set.Ioi 0))
  have i3 := ((I (n - 1)).const_mul (n : ℝ)).sub i2
  --> i3 : Integrable ((fun x => ↑n * (x ^ (n - 1) * rexp (-k * x - b * x ^ 2))) - fun i => 2 * b * (i ^ (n + 1) * rexp (-k * i - b * i ^ 2)) + k * (i ^ n * rexp (-k * i - b * i ^ 2))) (volume.restrict (Set.Ioi 0))
  have := integral_Ioi_of_hasDerivAt_of_tendsto' (fun r _ => d r) i3
    (tendsto_zero_of_hasDerivAt_of_integrableOn_Ioi (fun r _ => d r) i3 (I n))
  --> this : ∫ (x : ℝ) in Set.Ioi 0, ↑n * (x ^ (n - 1) * rexp (-k * x - b * x ^ 2)) - (2 * b * (x ^ (n + 1) * rexp (-k * x - b * x ^ 2)) + k * (x ^ n * rexp (-k * x - b * x ^ 2))) = 0 - 0 ^ n * rexp (-k * 0 - b * 0 ^ 2)
  rw [integral_sub ((I _).const_mul _) i2, integral_add ((I _).const_mul _) ((I _).const_mul _)] at this
  --> this : (∫ (a : ℝ) in Set.Ioi 0, ↑n * (a ^ (n - 1) * rexp (-k * a - b * a ^ 2))) - ((∫ (a : ℝ) in Set.Ioi 0, 2 * b * (a ^ (n + 1) * rexp (-k * a - b * a ^ 2))) + ∫ (a : ℝ) in Set.Ioi 0, k * (a ^ n * rexp (-k * a - b * a ^ 2))) = …
  simp only [integral_const_mul, show exp (-k * 0 - b * 0 ^ 2) = 1 by simp] at this
  --> this : (↑n * ∫ (a : ℝ) in Set.Ioi 0, a ^ (n - 1) * rexp (-k * a - b * a ^ 2)) - ((2 * b * ∫ (a : ℝ) in Set.Ioi 0, a ^ (n + 1) * rexp (-k * a - b * a ^ 2)) + k * ∫ (a : ℝ) in Set.Ioi 0, a ^ n * rexp (-k * a - b * a ^ 2)) = 0 - 0 ^ n * 1
  simp only [mm]; /-> ⊢ (2 * b * ∫ (r : ℝ) in Set.Ioi 0, r ^ (n + 1) * rexp (-k * r - b * r ^ 2)) + k * ∫ (r : ℝ) in Set.Ioi 0, r ^ n * rexp (-k * r - b * r ^ 2) = (↑n * ∫ (r : ℝ) in Set.Ioi 0, r ^ (n - 1) * rexp (-k * r - b * r ^ 2)) + 0 ^ n -/ linarith
theorem mm_zero (hk : 0 ≤ k) (hb : 0 < b) : mm 0 k b = √π / (2 * √b) * exp ((k / (2 * √b)) ^ 2) * (1 - Numerics.erf (k / (2 * √b))) := by
  have s := sqrt_pos.2 hb
  --> s : 0 < √b
  have c : Continuous fun t : ℝ => exp (-t ^ 2) := by fun_prop
  have t : Filter.Tendsto (fun x => ∫ t in (0:ℝ)..x, exp (-t ^ 2)) .atTop (nhds (√π / 2)) := by
    have := intervalIntegral_tendsto_integral_Ioi 0 (integrable_exp_neg_mul_sq one_pos).integrableOn Filter.tendsto_id
    --> this : Filter.Tendsto (fun i => ∫ (x : ℝ) in 0..id i, rexp (-1 * x ^ 2)) Filter.atTop (nhds (∫ (x : ℝ) in Set.Ioi 0, rexp (-1 * x ^ 2) ∂volume))
    rw [integral_gaussian_Ioi] at this; /-> this : Filter.Tendsto (fun i => ∫ (x : ℝ) in 0..id i, rexp (-1 * x ^ 2)) Filter.atTop (nhds (√(π / 1) / 2)) -/ simpa using this
  rw [mm, integral_Ioi_of_hasDerivAt_of_tendsto' (f := fun r => exp ((k / (2 * √b)) ^ 2) / √b * ∫ t in (0:ℝ)..√b * r + k / (2 * √b), exp (-t ^ 2))
    (fun r _ => ?_) (mm_int hk hb 0) ((t.comp (Filter.tendsto_atTop_add_const_right _ _ (Filter.tendsto_id.const_mul_atTop s))).const_mul _)]
  --> ⊢ rexp ((k / (2 * √b)) ^ 2) / √b * (√π / 2) - rexp ((k / (2 * √b)) ^ 2) / √b * ∫ (t : ℝ) in 0..√b * 0 + k / (2 * √b), rexp (-t ^ 2) = …
  · simp only [Numerics.erf, mul_zero, zero_add]
    generalize k / (2 * √b) = x; field_simp
  --> r : ℝ;  x✝ : r ∈ Set.Ici 0
  --> ⊢ HasDerivAt (fun r => rexp ((k / (2 * √b)) ^ 2) / √b * ∫ (t : ℝ) in 0..√b * r + k / (2 * √b), rexp (-t ^ 2)) (r ^ 0 * rexp (-k * r - b * r ^ 2)) r
  · refine (((c.integral_hasStrictDerivAt 0 _).hasDerivAt.comp r (((hasDerivAt_id' r).const_mul √b).add_const (k / (2 * √b)))).const_mul _).congr_deriv ?_
    --> ⊢ rexp ((k / (2 * √b)) ^ 2) / √b * (rexp (-(√b * r + k / (2 * √b)) ^ 2) * (√b * 1)) = r ^ 0 * rexp (-k * r - b * r ^ 2)
    rw [show -k * r - b * r ^ 2 = (k / (2 * √b)) ^ 2 + -(√b * r + k / (2 * √b)) ^ 2 by
      nth_rw 1 [← sq_sqrt hb.le]; generalize √b = x at *; field_simp; ring, exp_add]
    --> ⊢ … = r ^ 0 * (rexp ((k / (2 * √b)) ^ 2) * rexp (-(√b * r + k / (2 * √b)) ^ 2))
    generalize k / (2 * √b) = x; /-> x : ℝ  ⊢ rexp (x ^ 2) / √b * (rexp (-(√b * r + x) ^ 2) * (√b * 1)) = r ^ 0 * (rexp (x ^ 2) * rexp (-(√b * r + x) ^ 2)) -/ field_simp
theorem mom_eq (hk : 0 ≤ k) (hb : 0 < b) (n : ℕ) : mom n k b = mm n k b := by
  have h (i : ℕ) : momr n i k b (2 * b * mm (i + 1) k b + k * mm i k b) (mm i k b) = mm (i + n) k b := by
    induction n generalizing i with
    --> ⊢ momr 0 i k b (2 * b * mm (i + 1) k b + k * mm i k b) (mm i k b) = mm (i + 0) k b
    | zero => rw [momr]; /-> ⊢ (if 0 = 0 then mm i k b else momr (0 - 1) (i + 1) k b ((↑i + 1) * mm i k b) ((2 * b * mm (i + 1) k b + k * mm i k b - k * mm i k b) / (2 * b))) = mm (i + 0) k b -/ simp
    | succ n ih =>
      --> ih : ∀ (i : ℕ), momr n i k b (2 * b * mm (i + 1) k b + k * mm i k b) (mm i k b) = mm (i + n) k b
      --> ⊢ momr (n + 1) i k b (2 * b * mm (i + 1) k b + k * mm i k b) (mm i k b) = mm (i + (n + 1)) k b
      rw [momr, show i + (n + 1) = i + 1 + n by ring, ← ih, mm_rec hk hb (i + 1)]; /-> ⊢ (if n + 1 = 0 then mm i k b else momr (n + 1 - 1) (i + 1) k b ((↑i + 1) * mm i k b) ((2 * b * mm (i + 1) k b + k * mm i k b - k * mm i k b) / (2 * b))) = momr n (i + 1) k b (↑(i + 1) * mm (i + 1 - 1) k b + 0 ^ (i + 1)) (mm (i + 1) k b) -/ simp [hb.ne']
  rw [mom, ← mm_zero hk hb]; have := h 0; rw [mm_rec hk hb] at this; /-> this : momr n 0 k b (↑0 * mm (0 - 1) k b + 0 ^ 0) (mm 0 k b) = mm (0 + n) k b  ⊢ momr n 0 k b 1 (mm 0 k b) = mm n k b -/ simpa using this
end
theorem lgf_eq (j m z s) : lgf j m z s = legendreFactor m z s j := by
  induction j using Nat.twoStepInduction with
  --> ⊢ lgf 0 m z s = legendreFactor m z s 0
  | zero => rw [lgf]; /-> ⊢ (if 0 = 0 then ∏ i ∈ range m, (2 * ↑i + 1) else ((2 * ↑0 + ↑(2 * m) - 1) * z * lgf (0 - 1) m z s - if 0 = 1 then 0 else (↑0 + ↑(2 * m) - 1) * s * lgf (0 - 2) m z s) / ↑0) = legendreFactor m z s 0 -/ simp [legendreFactor]
  --> ⊢ lgf 1 m z s = legendreFactor m z s 1
  | one => rw [lgf, lgf]; simp [legendreFactor, -mul_eq_mul_right_iff]; /-> ⊢ (2 + 2 * ↑m - 1) * z * ∏ i ∈ range m, (2 * ↑i + 1) = (2 * ↑m + 1) * z * ∏ i ∈ range m, (2 * ↑i + 1) -/ ring
  --> a : lgf j m z s = legendreFactor m z s j;  b : lgf (j + 1) m z s = legendreFactor m z s (j + 1)
  --> ⊢ lgf (j + 2) m z s = legendreFactor m z s (j + 2)
  | more j a b => rw [lgf]; simp [legendreFactor, a, b]; /-> ⊢ ((2 * (↑j + 2) + 2 * ↑m - 1) * z * legendreFactor m z s (j + 1) - (↑j + 2 + 2 * ↑m - 1) * s * legendreFactor m z s j) / (↑j + 2) = ((2 * ↑j + 2 * ↑m + 3) * z * legendreFactor m z s (j + 1) - (↑j + 2 * ↑m + 1) * s * legendreFactor m z s j) / (↑j + 2) -/ ring
theorem cx_eq (m : ℕ) (c : ℂ) (x y : ℝ) : (c * (x + y * Complex.I) ^ m).re = cx m c.re c.im x y := by
  induction m generalizing c with
  --> ⊢ (c * (↑x + ↑y * Complex.I) ^ 0).re = cx 0 c.re c.im x y
  | zero => rw [cx]; /-> ⊢ (c * (↑x + ↑y * Complex.I) ^ 0).re = if 0 = 0 then c.re else cx (0 - 1) (c.re * x - c.im * y) (c.re * y + c.im * x) x y -/ simp
  --> ih : ∀ (c : ℂ), (c * (↑x + ↑y * Complex.I) ^ m).re = cx m c.re c.im x y
  --> ⊢ (c * (↑x + ↑y * Complex.I) ^ (m + 1)).re = cx (m + 1) c.re c.im x y
  | succ m ih => rw [cx, pow_succ', ← mul_assoc, ih]; /-> ⊢ cx m (c * (↑x + ↑y * Complex.I)).re (c * (↑x + ↑y * Complex.I)).im x y = if m + 1 = 0 then c.re else cx (m + 1 - 1) (c.re * x - c.im * y) (c.re * y + c.im * x) x y -/ simp
theorem sh_eq (l k : ℕ) (x : Space) : solidHarmonic l (k - l) x = sh l k (x 0) (x 1) (x 2) := by
  rw [solidHarmonic, cx_eq, sh, nsq]
  by_cases h : l ≤ k
  --> h : l ≤ k  ⊢ (long)
  · rw [if_pos h, shm, lgf_eq, show ((k : ℤ) - l).natAbs = k - l by omega, if_pos (show (0 : ℤ) ≤ k - l by omega)]
    simp only [show (k : ℤ) - l = 0 ↔ k - l = 0 by omega]; norm_num
  --> h : ¬l ≤ k  ⊢ (long)
  · rw [if_neg h, shm, lgf_eq, show ((k : ℤ) - l).natAbs = l - k by omega, if_neg (show ¬(0 : ℤ) ≤ k - l by omega)]
    simp only [show (k : ℤ) - l = 0 ↔ l - k = 0 by omega]; norm_num
theorem hom_d {l : ℕ} {H : Space → ℝ} (hc : ContDiff ℝ (⊤ : ℕ∞) H) (hh : ∀ (t : ℝ) x, H (t • x) = t ^ l * H x) (t : ℝ) (x : Space) :
    t • fderiv ℝ H (t • x) = t ^ l • fderiv ℝ H x := by
  rw [← fderiv_comp_smul, ← fderiv_const_mul (hc.differentiable (by simp) x)]; /-> ⊢ fderiv ℝ (fun x => H (t • x)) x = fderiv ℝ (fun y => t ^ l * H y) x -/ simp only [hh]
theorem hom_t {l : ℕ} {H : Space → ℝ} (hc : ContDiff ℝ (⊤ : ℕ∞) H) (hh : ∀ (t : ℝ) x, H (t • x) = t ^ l * H x) : Tempered H := by
  obtain ⟨C, hC⟩ := (isCompact_closedBall (0 : Space) 1).exists_bound_of_continuousOn
    (hc.continuous.norm.fun_add (hc.continuous_fderiv (by simp)).norm).continuousOn
  --> C : ℝ;  hC : ∀ x ∈ Metric.closedBall 0 1, ‖‖H x‖ + ‖fderiv ℝ H x‖‖ ≤ C
  refine .of_fderiv (hc.differentiable (by simp)) C l fun x => ?_
  --> x : Space  ⊢ ‖H x‖ + ‖fderiv ℝ H x‖ ≤ C * (1 + ‖x‖) ^ l
  have h1 : 1 ≤ 1 + ‖x‖ := by simp
  have h2 : ‖x‖ ≤ 1 + ‖x‖ := by simp
  generalize 1 + ‖x‖ = t at *
  --> t : ℝ;  h1 : 1 ≤ t;  h2 : ‖x‖ ≤ t  ⊢ ‖H x‖ + ‖fderiv ℝ H x‖ ≤ C * t ^ l
  have h0 : 0 < t := by linarith
  obtain ⟨y, rfl⟩ : ∃ y, t • y = x := ⟨t⁻¹ • x, smul_inv_smul₀ h0.ne' x⟩
  --> ⊢ ‖H (t • y)‖ + ‖fderiv ℝ H (t • y)‖ ≤ C * t ^ l
  have a := congrArg norm (hom_d hc hh t y)
  --> a : ‖t • fderiv ℝ H (t • y)‖ = ‖t ^ l • fderiv ℝ H y‖
  simp only [hh, norm_mul, norm_smul, norm_pow, norm_of_nonneg h0.le] at a h2 ⊢
  --> a : t * ‖fderiv ℝ H (t • y)‖ = t ^ l * ‖fderiv ℝ H y‖;  h2 : t * ‖y‖ ≤ t
  --> ⊢ t ^ l * ‖H y‖ + ‖fderiv ℝ H (t • y)‖ ≤ C * t ^ l
  have b := (le_norm_self _).trans (hC y (mem_closedBall_zero_iff.2 (by nlinarith)))
  --> b : ‖H y‖ + ‖fderiv ℝ H y‖ ≤ C
  nlinarith [mul_le_mul_of_nonneg_left b (pow_pos h0 l).le, norm_nonneg (fderiv ℝ H (t • y))]
theorem meanv {p : ℝ} (hp : 0 < p) (P : Space) (l : ℕ) (H : Space → ℝ) (hc : ContDiff ℝ (⊤ : ℕ∞) H)
    (hh : ∀ (t : ℝ) x, H (t • x) = t ^ l * H x) (hl : ∀ x, lap H x = 0) :
    ∫ x, H x * exp (-p * ‖x - P‖ ^ 2) = √(π / p) ^ 3 * H P := by
  induction l generalizing H with
  | zero =>
    --> hh : ∀ (t : ℝ) (x : Space), H (t • x) = t ^ 0 * H x
    have e (x) : H x = H P := by have a := hh 0 x; have b := hh 0 P; simp at a b; /-> a : H 0 = H x;  b : H 0 = H P -/ rw [← a, b]
    have := int_hg (P := P) hp ![0, 0, 0]
    --> this : ∫ (x : Space), hermiteGauss p ![0, 0, 0] (P - x) = √(π / p) ^ 3 * hermiteGauss 0 ![0, 0, 0] P
    simp only [hg0, norm_sub_rev P] at this
    --> this : ∫ (x : Space), rexp (-p * ‖x - P‖ ^ 2) = √(π / p) ^ 3 * rexp (-0 * ‖P‖ ^ 2)
    rw [show H = fun _ => H P from funext e, integral_const_mul, this]; /-> ⊢ H P * (√(π / p) ^ 3 * rexp (-0 * ‖P‖ ^ 2)) = √(π / p) ^ 3 * (fun x => H P) P -/ simp [mul_comm]
  | succ l ih =>
    --> ih : ∀ (H : Space → ℝ), ContDiff ℝ (↑⊤) H → (∀ (t : ℝ) (x : Space), H (t • x) = t ^ l * H x) → (∀ (x : Space), lap H x = 0) → ∫ (x : Space), H x * rexp (-p * ‖x - P‖ ^ 2) = √(π / p) ^ 3 * H P
    --> hh : ∀ (t : ℝ) (x : Space), H (t • x) = t ^ (l + 1) * H x
    have sm {H : Space → ℝ} (hc : ContDiff ℝ (⊤ : ℕ∞) H) (v) : ContDiff ℝ (⊤ : ℕ∞) (pd v H) :=
      (contDiff_infty_iff_fderiv.1 hc).2.clm_apply contDiff_const
    have h1 (v) (t : ℝ) (x) : pd v H (t • x) = t ^ l * pd v H x := by
      have := (sm hc v).continuous
      --> this : Continuous (pd v H)
      refine congrFun (Continuous.ext_on (f := fun t : ℝ => pd v H (t • x)) (g := fun t => t ^ l * pd v H x)
        (dense_compl_singleton 0) (by fun_prop) (by fun_prop) fun t (ht : t ≠ 0) => mul_left_cancel₀ ht ?_) t
      --> ht : t ≠ 0  ⊢ t * (fun t => pd v H (t • x)) t = t * (fun t => t ^ l * pd v H x) t
      have : t * pd v H (t • x) = t ^ (l + 1) * pd v H x := congrArg (· v) (hom_d hc hh t x)
      exact this.trans (by ring)
    have h2 (v x) : lap (pd v H) x = 0 := by
      have e (k : Fin 3) : pd (unit k) (pd v H) = pd v (pd (unit k) H) := funext fun x => pd_comm hc _
      have e2 (k : Fin 3) : pd (unit k) (pd v (pd (unit k) H)) x = _ := pd_comm (sm hc _) _
      --> e2 : ∀ (k : Fin 3), pd (unit k) (pd v (pd (unit k) H)) x = pd v (pd (unit k) (pd (unit k) H)) x
      simp only [lap, e, e2] at hl ⊢
      --> hl : ∀ (x : Space), ∑ k, pd (unit k) (pd (unit k) H) x = 0
      --> ⊢ ∑ x_1, pd v (pd (unit x_1) (pd (unit x_1) H)) x = 0
      rw [← pd_sum _ fun k _ => (sm (sm hc _) _).differentiable (by simp) x]; /-> ⊢ pd v (fun y => ∑ i, pd (unit i) (pd (unit i) H) y) x = 0 -/ simp only [hl, pd_const]
    have g : Trial fun x : Space => exp (-p * ‖x - P‖ ^ 2) := Trial.gaussian (by fun_prop) hp
    have t (v) := hom_t (sm hc v) (h1 v)
    --> t : ∀ (v : Space), Tempered (pd v H)
    have d (k x) : pd (unit k) (fun x : Space => exp (-p * ‖x - P‖ ^ 2)) x = -2 * p * (x k - P k) * exp (-p * ‖x - P‖ ^ 2) := by
      rw [pd_exp (((differentiableAt_fun_id.sub_const _).norm_sq ℝ).const_mul _), pd_const_mul, pd_norm_sq]; /-> ⊢ rexp (-p * ‖x - P‖ ^ 2) * (-p * (2 * (x.ofLp k - P.ofLp k))) = … -/ ring
    have eu (x) := Harmonic.euler hc hh x
    --> eu : ∀ (x : Space), pd x H x = ↑(l + 1) * H x
    have I (v) := ih _ (sm hc v) (h1 v) (h2 v)
    --> I : ∀ (v : Space), ∫ (x : Space), pd v H x * rexp (-p * ‖x - P‖ ^ 2) = √(π / p) ^ 3 * pd v H P
    obtain ⟨w, hw⟩ : ∃ w : Space → ℝ, ∀ x, exp (-p * ‖x - P‖ ^ 2) = w x := ⟨_, fun _ => rfl⟩
    simp only [hw] at g d I ⊢
    --> g : Trial fun x => w x
    --> d : ∀ (k : Fin 3) (x : Space), pd (unit k) (fun x => w x) x = -2 * p * (x.ofLp k - P.ofLp k) * w x
    --> I : ∀ (v : Space), ∫ (x : Space), pd v H x * w x = √(π / p) ^ 3 * pd v H P
    --> ⊢ ∫ (x : Space), H x * w x = √(π / p) ^ 3 * H P
    have a : ∫ x, ∑ k, pd (unit k) H x * pd (unit k) w x = 0 := by
      rw [integral_finsetSum _ fun k _ => by have := t (unit k); /-> k : Fin 3;  x✝ : k ∈ univ;  this : Tempered (pd (unit k) H)  ⊢ Integrable (fun x => pd (unit k) H x * pd (unit k) w x) volume -/ fun_prop]
      --> ⊢ ∑ i, ∫ (a : Space), pd (unit i) H a * pd (unit i) w a = 0
      simp only [by_parts (t _) g, sum_neg_distrib]
      --> ⊢ -∑ x, ∫ (x_1 : Space), pd (unit x) (pd (unit x) H) x_1 * w x_1 = 0
      rw [← integral_finsetSum _ fun k _ => by have := t (unit k); generalize pd (unit k) H = F at *; /-> k : Fin 3;  x✝ : k ∈ univ;  F : Space → ℝ;  this : Tempered F  ⊢ Integrable (fun x => pd (unit k) F x * w x) volume -/ fun_prop]
      --> ⊢ -∫ (a : Space), ∑ i, pd (unit i) (pd (unit i) H) a * w a = 0
      simp only [lap] at hl; /-> hl : ∀ (x : Space), ∑ k, pd (unit k) (pd (unit k) H) x = 0 -/ simp [← sum_mul, hl]
    have i1 (k : Fin 3) (_ : k ∈ univ) : Integrable fun x => P k * (pd (unit k) H x * w x) := (g.tempered_mul (t _)).integrable.const_mul _
    have b (x) : (l + 1 : ℕ) * (H x * w x) = ∑ k, P k * (pd (unit k) H x * w x) - (∑ k, pd (unit k) H x * pd (unit k) w x) / (2 * p) := by
      rw [← mul_assoc, ← eu, Sphere.pd_eq_sum x]; simp only [d, Fin.sum_univ_three]; field_simp; /-> ⊢ (x.ofLp 0 * pd (unit 0) H x + x.ofLp 1 * pd (unit 1) H x + x.ofLp 2 * pd (unit 2) H x) * w x = w x * (pd (unit 0) H x * P.ofLp 0 + pd (unit 1) H x * P.ofLp 1 + pd (unit 2) H x * P.ofLp 2 - (-(pd (unit 0) H x * (x.ofLp 0 - P.ofLp 0)) + -(pd (unit 1) H x * (x.ofLp 1 - P.ofLp 1)) + -(pd (unit 2) H x * (x.ofLp 2 - P.ofLp 2)))) -/ ring
    refine mul_left_cancel₀ (Nat.cast_ne_zero.2 l.add_one_ne_zero) ?_
    --> ⊢ ↑(l + 1) * ∫ (x : Space), H x * w x = ↑(l + 1) * (√(π / p) ^ 3 * H P)
    rw [← integral_const_mul, mul_left_comm, ← eu, Sphere.pd_eq_sum P]; simp only [b]
    --> ⊢ ∫ (a : Space), ∑ x, P.ofLp x * (pd (unit x) H a * w a) - (∑ k, pd (unit k) H a * pd (unit k) w a) / (2 * p) = √(π / p) ^ 3 * ∑ x, P.ofLp x * pd (unit x) H P
    rw [integral_sub (integrable_finsetSum _ i1) ((integrable_finsetSum _ fun k _ => by have := t (unit k); fun_prop).div_const _),
      integral_div, a, integral_finsetSum _ i1]
    --> ⊢ (∑ i, ∫ (a : Space), P.ofLp i * (pd (unit i) H a * w a)) - 0 / (2 * p) = …
    simp only [integral_const_mul, I, Fin.sum_univ_three]; /-> ⊢ P.ofLp 0 * (√(π / p) ^ 3 * pd (unit 0) H P) + P.ofLp 1 * (√(π / p) ^ 3 * pd (unit 1) H P) + P.ofLp 2 * (√(π / p) ^ 3 * pd (unit 2) H P) - 0 / (2 * p) = √(π / p) ^ 3 * (P.ofLp 0 * pd (unit 0) H P + P.ofLp 1 * pd (unit 1) H P + P.ofLp 2 * pd (unit 2) H P) -/ ring
def sq3 (q : ℕ) : ℕ × ℤ × ℕ := (ql q, qk q - ql q, qj q)
theorem sbe_pos (l b) : 0 < sbe l b := exp_pos _
def gh (A q b : ℕ) : O := .mk (fun x => exp (-sbe (ql q) b * ‖x - pt (nuc A)‖ ^ 2) * solidHarmonic (ql q) (qk q - ql q) (x - pt (nuc A)))
  ((Trial.gaussian (A := fun x : Space => x - pt (nuc A)) (by fun_prop) (sbe_pos _ _)).mul_tempered (by fun_prop))
def sfit (A q : ℕ) : O := lc 32 (sco (ql q) (qj q)) (gh A q)
def stu (A q : ℕ) : O := if h : sq3 q ∈ hydrogenShells 11 then .mk (fun x => sturmian 1.15 (sq3 q) (x - pt (nuc A)))
  ((trial_sturmian (by norm_num) h).comp (by fun_prop)) else 0
theorem V_rad {l A : ℕ} {m : ℤ} (hm : m ∈ Icc (-l : ℤ) l) {u v : O} (R R' : ℝ → ℝ)
    (hu : ∀ x, u.f x = R ‖x - pt (nuc A)‖ * solidHarmonic l m (x - pt (nuc A)))
    (hv : ∀ x, v.f x = R' ‖x - pt (nuc A)‖ * solidHarmonic l m (x - pt (nuc A))) :
    VA A u v = ∫ r in Set.Ioi 0, r ^ (2 * l + 1) * (R r * R' r) := by
  have i : Integrable fun x => 1 / ‖x - pt (nuc A)‖ * (u.f x * v.f x) := by fun_prop
  have i := i.comp_add_right (pt (nuc A))
  --> i : Integrable (fun t => 1 / ‖t + pt (nuc A) - pt (nuc A)‖ * (u.f (t + pt (nuc A)) * v.f (t + pt (nuc A)))) volume
  have e (x) : 1 / ‖x + pt (nuc A) - pt (nuc A)‖ * (u.f (x + pt (nuc A)) * v.f (x + pt (nuc A))) =
      timesHarmonic (fun r => r ^ l * (R r / r)) l m x * timesHarmonic (fun r => r ^ l * R' r) l m x := by
    simp only [timesHarmonic_pow_mul hm, hu, hv, add_sub_cancel_right]; /-> ⊢ 1 / ‖x‖ * (R ‖x‖ * solidHarmonic l m x * (R' ‖x‖ * solidHarmonic l m x)) = R ‖x‖ / ‖x‖ * solidHarmonic l m x * (R' ‖x‖ * solidHarmonic l m x) -/ ring
  rw [VA, wf_eq, ← integral_add_right_eq_self _ (pt (nuc A))]
  --> ⊢ ∫ (x : Space), 1 / ‖x + pt (nuc A) - pt (nuc A)‖ * (u.f (x + pt (nuc A)) * v.f (x + pt (nuc A))) ∂volume = …
  simp only [e] at i ⊢
  --> i : Integrable (fun t => timesHarmonic (fun r => r ^ l * (R r / r)) l m t * timesHarmonic (fun r => r ^ l * R' r) l m t) volume
  --> ⊢ ∫ (x : Space), timesHarmonic (fun r => r ^ l * (R r / r)) l m x * timesHarmonic (fun r => r ^ l * R' r) l m x ∂volume = …
  rw [integral_timesHarmonic_mul_timesHarmonic hm hm i, if_pos ⟨rfl, rfl⟩]
  --> ⊢ ∫ (r : ℝ) in Set.Ioi 0, r ^ 2 * (r ^ l * (R r / r) * (r ^ l * R' r)) = …
  exact setIntegral_congr_fun measurableSet_Ioi fun r (hr : 0 < r) => by field_simp; /-> r : ℝ;  hr : 0 < r  ⊢ r * (r ^ l) ^ 2 * R r * R' r = R r * R' r * r ^ (2 * l + 1) -/ ring
section
variable (h : Stu.Facts) {q p : ℕ} (A : ℕ)
include h
theorem q_m (hq : q < 506) : (qk q - ql q : ℤ) ∈ Icc (-ql q : ℤ) (ql q) := by
  have := h.1 q hq; simp only [mem_Icc]; /-> this : ql q + qj q < 11 ∧ qk q ≤ 2 * ql q ∧ qi (ql q) (qk q) (qj q) = q  ⊢ -↑(ql q) ≤ ↑(qk q) - ↑(ql q) ∧ ↑(qk q) - ↑(ql q) ≤ ↑(ql q) -/ omega
theorem q_s (hq : q < 506) : sq3 q ∈ hydrogenShells 11 := by
  have := h.1 q hq; simp only [hydrogenShells, sq3, mem_filter, mem_product, mem_range, mem_Icc, abs_le]; /-> this : ql q + qj q < 11 ∧ qk q ≤ 2 * ql q ∧ qi (ql q) (qk q) (qj q) = q  ⊢ (ql q < 11 ∧ (-↑11 ≤ ↑(qk q) - ↑(ql q) ∧ ↑(qk q) - ↑(ql q) ≤ ↑11) ∧ qj q < 11) ∧ (↑(qk q) - ↑(ql q)).natAbs ≤ ql q ∧ qj q + ql q < 11 -/ omega
theorem stu_f (hq : q < 506) : (stu A q).f = fun x => sturmian 1.15 (sq3 q) (x - pt (nuc A)) := by
  rw [stu, dif_pos (q_s h hq)]; /-> ⊢ (O.mk (fun x => sturmian 1.15 (sq3 q) (x - pt (nuc A))) ⋯).f = fun x => sturmian 1.15 (sq3 q) (x - pt (nuc A)) -/ rfl
theorem stu_on (hp : p < 506) (hq : q < 506) : VA A (stu A p) (stu A q) = if p = q then 1 else 0 := by
  have : p = q ↔ sq3 p = sq3 q := ⟨congrArg _, fun e => by
    --> e : sq3 p = sq3 q  ⊢ p = q
    simp only [sq3, Prod.mk.injEq] at e
    --> e : ql p = ql q ∧ ↑(qk p) - ↑(ql p) = ↑(qk q) - ↑(ql q) ∧ qj p = qj q
    rw [← (h.1 p hp).2.2, e.1, e.2.2, show qk p = qk q by omega, (h.1 q hq).2.2]⟩
  simp only [this]
  --> ⊢ ((VA A) (stu A p)) (stu A q) = if sq3 p = sq3 q then 1 else 0
  rw [← sturmian_orthonormal (κ := 1.15) (by norm_num) (q_s h hp) (q_s h hq), ← integral_sub_right_eq_self _ (pt (nuc A)),
    VA, wf_eq, stu_f h A hp, stu_f h A hq]
  --> ⊢ ∫ (x : Space), 1 / ‖x - pt (nuc A)‖ * ((fun x => sturmian 1.15 (sq3 p) (x - pt (nuc A))) x * (fun x => sturmian 1.15 (sq3 q) (x - pt (nuc A))) x) = ∫ (x : Space), sturmian 1.15 (sq3 p) (x - pt (nuc A)) / ‖x - pt (nuc A)‖ * sturmian 1.15 (sq3 q) (x - pt (nuc A)) ∂volume
  congr 1; ext; /-> x✝ : Space  ⊢ 1 / ‖x✝ - pt (nuc A)‖ * (… x✝ * … x✝) = sturmian 1.15 (sq3 p) (x✝ - pt (nuc A)) / ‖x✝ - pt (nuc A)‖ * sturmian 1.15 (sq3 q) (x✝ - pt (nuc A)) -/ ring
theorem stu_T (u : O) : 13.8 * VA A u u - 0.66125 * S u u ≤
    T u u + ∑ q ∈ range 506, 1.15 * (11 - (ql q : ℝ) - qj q) * VA A (stu A q) u ^ 2 := by
  have k : (0 : ℝ) < 1.15 := by norm_num
  have := u.tr.le_form₁ (by fun_prop) (fun q hq => by have := trial_sturmian k hq; /-> q : ℕ × ℤ × ℕ;  hq : q ∈ hydrogenShells 11;  this : Trial (sturmian 1.15 q)  ⊢ Weight fun x => sturmian 1.15 q (x - pt (nuc A)) / ‖x - pt (nuc A)‖ -/ fun_prop)
    fun g hg => sturmian_shells k (pt (nuc A)) 11 hg
  --> this : (-(1.15 ^ 2 / 2) * ∫ (x : Space), u.f x ^ 2) - ∑ a ∈ hydrogenShells 11, 1.15 * (↑11 - ↑a.1 - ↑a.2.2) * (∫ (x : Space), sturmian 1.15 a (x - pt (nuc A)) / ‖x - pt (nuc A)‖ * u.f x) ^ 2 ≤ form₁ (fun x => -(1.15 * (↑11 + 1)) / ‖x - pt (nuc A)‖) u.f u.f
  have e (F : ℕ × ℤ × ℕ → ℝ) : ∑ q ∈ hydrogenShells 11, F q = ∑ q ∈ range 506, F (sq3 q) := by
    simp only [sum_hydrogenShells, sum_sigma']; symm
    --> ⊢ ∑ q ∈ range 506, F (sq3 q) = ∑ x ∈ (range 11).sigma fun a => (range (2 * a + 1)).sigma fun a_1 => range (11 - a), F (x.fst, ↑x.snd.fst - ↑x.fst, x.snd.snd)
    refine sum_nbij' (fun q => ⟨ql q, qk q, qj q⟩) (fun i => qi i.1 i.2.1 i.2.2) ?_ ?_ ?_ ?_ (fun _ _ => rfl) <;>
      simp only [mem_sigma, mem_range]
    --> ⊢ ∀ a < 506, ql a < 11 ∧ qk a < 2 * ql a + 1 ∧ qj a < 11 - ql a
    · intro q hq; have := h.1 q hq; /-> q : ℕ;  hq : q < 506;  this : ql q + qj q < 11 ∧ qk q ≤ 2 * ql q ∧ qi (ql q) (qk q) (qj q) = q  ⊢ ql q < 11 ∧ qk q < 2 * ql q + 1 ∧ qj q < 11 - ql q -/ omega
    --> ⊢ ∀ (a : (_ : ℕ) × (_ : ℕ) × ℕ), a.fst < 11 ∧ a.snd.fst < 2 * a.fst + 1 ∧ a.snd.snd < 11 - a.fst → qi a.fst a.snd.fst a.snd.snd < 506
    · exact fun i a => (h.2.1 _ a.1 _ a.2.1 _ a.2.2).1
    --> ⊢ ∀ a < 506, qi (ql a) (qk a) (qj a) = a
    · exact fun q hq => (h.1 q hq).2.2
    --> ⊢ ∀ (a : (_ : ℕ) × (_ : ℕ) × ℕ), a.fst < 11 ∧ a.snd.fst < 2 * a.fst + 1 ∧ a.snd.snd < 11 - a.fst → ⟨ql (qi a.fst a.snd.fst a.snd.snd), ⟨qk (qi a.fst a.snd.fst a.snd.snd), qj (qi a.fst a.snd.fst a.snd.snd)⟩⟩ = a
    · intro i a; /-> i : (_ : ℕ) × (_ : ℕ) × ℕ;  a : i.fst < 11 ∧ i.snd.fst < 2 * i.fst + 1 ∧ i.snd.snd < 11 - i.fst  ⊢ ⟨ql (qi i.fst i.snd.fst i.snd.snd), ⟨qk (qi i.fst i.snd.fst i.snd.snd), qj (qi i.fst i.snd.fst i.snd.snd)⟩⟩ = i -/ simp only [(h.2.1 _ a.1 _ a.2.1 _ a.2.2).2]
  rw [form_T (by fun_prop), e, sc' (g := fun q => 1.15 * (11 - (ql q : ℝ) - qj q) * VA A (stu A q) u ^ 2) fun q hq => by
    --> this : … - ∑ q ∈ range 506, 1.15 * (↑11 - ↑(sq3 q).1 - ↑(sq3 q).2.2) * (∫ (x : Space), sturmian 1.15 (sq3 q) (x - pt (nuc A)) / ‖x - pt (nuc A)‖ * u.f x) ^ 2 ≤ (T u) u + ∫ (x : Space), … * (u.f x * u.f x)
    --> q : ℕ;  hq : q < 506
    --> ⊢ 1.15 * (↑11 - ↑(sq3 q).1 - ↑(sq3 q).2.2) * (∫ (x : Space), sturmian 1.15 (sq3 q) (x - pt (nuc A)) / ‖x - pt (nuc A)‖ * u.f x) ^ 2 = …
    rw [VA, wf_eq, stu_f h A hq]; congr 3; ext; ring] at this
  --> this : … - ∑ i ∈ range 506, 1.15 * (11 - ↑(ql i) - ↑(qj i)) * ((VA A) (stu A i)) u ^ 2 ≤ (T u) u + ∫ (x : Space), … * (u.f x * u.f x)
  simp only [div_eq_mul_one_div (-_ : ℝ), mul_assoc (-_ : ℝ), integral_const_mul, sq (u.f _), ← S_eq] at this
  --> this : -(1.15 ^ 2 / 2) * (S u) u - … ≤ (T u) u + -(1.15 * (↑11 + 1)) * ∫ (a : Space), 1 / ‖a - pt (nuc A)‖ * (u.f a * u.f a)
  rw [show ∫ x, 1 / ‖x - pt (nuc A)‖ * (u.f x * u.f x) = VA A u u from rfl] at this
  --> this : … ≤ (T u) u + -(1.15 * (↑11 + 1)) * ((VA A) u) u
  push_cast at this; /-> this : … ≤ (T u) u + -(1.15 * (11 + 1)) * ((VA A) u) u -/ linarith
theorem stu_err : ∑ q ∈ range 506, VA A (stu A q - sfit A q) (stu A q - sfit A q) ≤ 0.000009 := by
  refine le_of_eq_of_le (sc' fun q hq => ?_) h.2.2.1
  --> q : ℕ;  hq : q < 506  ⊢ ((VA A) (stu A q - sfit A q)) (stu A q - sfit A q) = serr (ql q) (qj q)
  have a (a b) : sgg (ql q) a b = VA A (gh A q a) (gh A q b) := by
    rw [V_rad (q_m h hq) (fun r => exp (-sbe (ql q) a * r ^ 2)) (fun r => exp (-sbe (ql q) b * r ^ 2)) (fun _ => rfl) fun _ => rfl,
      sgg, mom_eq le_rfl (add_pos (sbe_pos _ _) (sbe_pos _ _)), mm]
    --> ⊢ ∫ (r : ℝ) in Set.Ioi 0, r ^ (2 * ql q + 1) * rexp (-0 * r - (sbe (ql q) a + sbe (ql q) b) * r ^ 2) = ∫ (r : ℝ) in Set.Ioi 0, r ^ (2 * ql q + 1) * (rexp (-sbe (ql q) a * r ^ 2) * rexp (-sbe (ql q) b * r ^ 2))
    congr 1; ext; rw [← exp_add]; congr 2; /-> x✝ : ℝ  ⊢ -0 * x✝ - (sbe (ql q) a + sbe (ql q) b) * x✝ ^ 2 = -sbe (ql q) a * x✝ ^ 2 + -sbe (ql q) b * x✝ ^ 2 -/ ring
  have b (b) : svg (ql q) (qj q) b = VA A (stu A q) (gh A q b) := by
    have k : (0 : ℝ) ≤ 1.15 := by norm_num
    rw [V_rad (q_m h hq) (fun r => (2 * 1.15) ^ (ql q + 1) * √((qj q).factorial / (qj q + 2 * ql q + 1).factorial) *
      laguerre (qj q) (2 * ql q + 1) (2 * 1.15 * r) * exp (-1.15 * r)) (fun r => exp (-sbe (ql q) b * r ^ 2))
      (fun _ => by simp only [stu_f h A hq, sq3, sturmian_eq (q_m h hq)]; ring) fun _ => rfl]
    --> ⊢ svg (ql q) (qj q) b = ∫ (r : ℝ) in Set.Ioi 0, r ^ (2 * ql q + 1) * ((2 * 1.15) ^ (ql q + 1) * √(↑(qj q).factorial / ↑(qj q + 2 * ql q + 1).factorial) * laguerre (qj q) (2 * ql q + 1) (2 * 1.15 * r) * rexp (-1.15 * r) * rexp (-sbe (ql q) b * r ^ 2))
    simp only [svg, mom_eq k (sbe_pos _ _), mm, ← integral_const_mul]
    --> ⊢ ∑ x ∈ range (qj q + 1), ∫ (a : ℝ) in Set.Ioi 0, … * ((-1) ^ x * ↑((qj q + (2 * ql q + 1)).choose (x + (2 * ql q + 1))) / ↑x.factorial) * (2 * 1.15) ^ x * (a ^ (2 * ql q + 1 + x) * rexp (-1.15 * a - sbe (ql q) b * a ^ 2)) = ∫ (r : ℝ) in Set.Ioi 0, r ^ (2 * ql q + 1) * ((2 * 1.15) ^ (ql q + 1) * √(↑(qj q).factorial / ↑(qj q + 2 * ql q + 1).factorial) * … * rexp (-1.15 * r) * rexp (-sbe (ql q) b * r ^ 2))
    rw [← integral_finsetSum _ fun _ _ => (mm_int k (sbe_pos _ _) _).const_mul _]
    --> ⊢ ∫ (a : ℝ) in Set.Ioi 0, ∑ i ∈ range (qj q + 1), … * ((-1) ^ i * ↑((qj q + (2 * ql q + 1)).choose (i + (2 * ql q + 1))) / ↑i.factorial) * (2 * 1.15) ^ i * (a ^ (2 * ql q + 1 + i) * …) = …
    congr 1; ext r; simp only [laguerre, mul_sum, sum_mul, sub_eq_add_neg, exp_add, neg_mul, mul_pow _ r]
    --> r : ℝ  ⊢ (long)
    exact sc fun i => by ring
  simp only [serr, a, b, lc_r, lc_l, map_sub, LinearMap.sub_apply, stu_on h A hq hq, if_true, (posV A).symm (sfit A q) (stu A q)]
  --> ⊢ 1 - ((VA A) (stu A q)) (sfit A q) - (((VA A) (stu A q)) (sfit A q) - ((VA A) (sfit A q)) (sfit A q)) = 1 - 2 * ((VA A) (stu A q)) (lc 32 (sco (ql q) (qj q)) (gh A q)) + ((VA A) (lc 32 (sco (ql q) (qj q)) (gh A q))) (lc 32 (sco (ql q) (qj q)) (gh A q))
  simp only [sfit]; /-> ⊢ 1 - … - (((VA A) (stu A q)) … - ((VA A) …) (lc 32 (sco (ql q) (qj q)) (gh A q))) = 1 - 2 * ((VA A) (stu A q)) (lc 32 (sco (ql q) (qj q)) (gh A q)) + ((VA A) (lc 32 (sco (ql q) (qj q)) (gh A q))) (lc 32 (sco (ql q) (qj q)) (gh A q)) -/ ring
theorem sO_eq (hq : q < 506) (a) : sO A q a = S (sfit A q) (z a) := by
  rw [sO, sR, sum_mul, sfit, ← lc_l, sH, if_pos (h.1 q hq).2.1]
  --> ⊢ ∑ i ∈ range 32, sco (ql q) (qj q) i * sG A a (ql q) i * sh (ql q) (qk q) (zc a 0 - nuc A 0) (zc a 1 - nuc A 1) (zc a 2 - nuc A 2) = ∑ i ∈ range 32, sco (ql q) (qj q) i * (S (gh A q i)) (z a)
  refine sc fun b => ?_
  --> b : ℕ  ⊢ sco (ql q) (qj q) b * sG A a (ql q) b * … = sco (ql q) (qj q) b * (S (gh A q b)) (z a)
  rw [mul_assoc]; congr 1
  --> ⊢ sG A a (ql q) b * … = (S (gh A q b)) (z a)
  have ha := ze_pos a; have hb := sbe_pos (ql q) b
  --> ha : 0 < ze a;  hb : 0 < sbe (ql q) b
  have m := meanv (add_pos ha hb) ((ze a / (ze a + sbe (ql q) b)) • (pt (zc a) - pt (nuc A))) _ _ (contDiff_solidHarmonic _ _)
    (solidHarmonic_smul (q_m h hq)) (lap_solidHarmonic _ _)
  --> m : ∫ (x : Space), solidHarmonic (ql q) (↑(qk q) - ↑(ql q)) x * rexp (-(ze a + sbe (ql q) b) * ‖x - (ze a / (ze a + sbe (ql q) b)) • (pt (zc a) - pt (nuc A))‖ ^ 2) = √(π / (ze a + sbe (ql q) b)) ^ 3 * solidHarmonic (ql q) (↑(qk q) - ↑(ql q)) ((ze a / (ze a + sbe (ql q) b)) • (pt (zc a) - pt (nuc A)))
  rw [solidHarmonic_smul (q_m h hq), sh_eq] at m
  --> m : … = √(π / (ze a + sbe (ql q) b)) ^ 3 * ((ze a / (ze a + sbe (ql q) b)) ^ ql q * sh (ql q) (qk q) ((pt (zc a) - pt (nuc A)).ofLp 0) ((pt (zc a) - pt (nuc A)).ofLp 1) ((pt (zc a) - pt (nuc A)).ofLp 2))
  simp only [sG, mul_assoc (zn a * _), mul_assoc (√_ ^ 3)]
  --> ⊢ zn a * rexp (-(ze a * sbe (ql q) b / (ze a + sbe (ql q) b) * ((zc a 0 - nuc A 0) ^ 2 + (zc a 1 - nuc A 1) ^ 2 + (zc a 2 - nuc A 2) ^ 2))) * (√(π / (ze a + sbe (ql q) b)) ^ 3 * ((ze a / (ze a + sbe (ql q) b)) ^ ql q * …)) = (S (gh A q b)) (z a)
  refine (congrArg _ m.symm).trans ?_
  --> ⊢ … * ∫ (x : Space), solidHarmonic (ql q) (↑(qk q) - ↑(ql q)) x * rexp (-(ze a + sbe (ql q) b) * ‖x - (ze a / (ze a + sbe (ql q) b)) • (pt (zc a) - pt (nuc A))‖ ^ 2) = (S (gh A q b)) (z a)
  rw [S_eq, ← integral_const_mul, ← integral_sub_right_eq_self _ (pt (nuc A))]
  --> ⊢ ∫ (x : Space), … * (solidHarmonic (ql q) (↑(qk q) - ↑(ql q)) (x - pt (nuc A)) * rexp (-(ze a + sbe (ql q) b) * ‖x - pt (nuc A) - …‖ ^ 2)) ∂volume = ∫ (x : Space), (gh A q b).f x * (z a).f x
  congr 1; ext x; simp only [gh, O.mk_f, z_f]
  --> x : Space
  --> ⊢ … = rexp (-sbe (ql q) b * ‖x - pt (nuc A)‖ ^ 2) * solidHarmonic (ql q) (↑(qk q) - ↑(ql q)) (x - pt (nuc A)) * (zn a * rexp (-ze a * ‖x - pt (zc a)‖ ^ 2))
  have e (n H a b c d : ℝ) (h : a + b = c + d) : n * exp a * (H * exp b) = exp c * H * (n * exp d) := by
    have := congrArg exp h; rw [exp_add, exp_add] at this; /-> this : rexp a * rexp b = rexp c * rexp d -/ linear_combination n * H * this
  apply e; simp [nsq, pt]; field_simp; ring
end
attribute [irreducible] stu sfit
end G
end
end

-- Module One
def One.Facts : Prop :=
  (∀ «A» : ℕ, «A» < (4 : ℕ) → (Numerics.psd (506 : ℕ) fun «p» «q» : ℕ => ((if («p» = «q») then (((3.336 : ℝ) / ((1.058 : ℝ) * (((11 : ℝ) - ((Nat.cast (Numerics.«ql» «p») : ℝ))) - (Nat.cast (Numerics.«qj» «p») : ℝ)))) - (1.003 : ℝ)) else (0 : ℝ)) + (∑ «r» ∈ Finset.range (204 : ℕ), ((Numerics.«cW» «A» «p» «r») * (Numerics.«cX» «A» «q» «r»)))))) ∧
  (Numerics.psd (Numerics.«nf») fun «r» «s» : ℕ => ((if («r» = «s») then ((1 : ℝ) / (Numerics.«fk» «r»)) else (0 : ℝ)) - (Numerics.«fA» «r» «s»))) ∧
  True
section
noncomputable section
namespace G
open Finset QM Real Numerics
section
variable {E : Type*} [AddCommGroup E] [Module ℝ E] {B : BF E} {n m k : ℕ} {x y c d : ℕ → ℝ} {v w : ℕ → E} {t : ℝ}
theorem bf_B : bf BR n m (fun a b => B (v a) (w b)) x y = B (lc n x v) (lc m y w) := by
  rw [← bf_outer]; /-> ⊢ bf BR n m (fun a b => (B (v a)) (w b)) x y = bf B n m (fun a b => x a * y b) v w -/ exact sc fun _ => sc fun _ => mul_comm _ _
theorem bf_eq {A C : ℕ → ℕ → ℝ} (h : ∀ a < n, ∀ b < m, A a b = C a b) : bf B n m A v w = bf B n m C v w :=
  sc' fun a ha => sc' fun b hb => by rw [h a ha b hb]
theorem sm_add : ∑ i ∈ range n, x i * (c i + d i) = ∑ i ∈ range n, x i * c i + ∑ i ∈ range n, x i * d i := by
  simp only [mul_add, sum_add_distrib]
theorem sm_sub : ∑ i ∈ range n, x i * (c i - d i) = ∑ i ∈ range n, x i * c i - ∑ i ∈ range n, x i * d i := by
  simp only [mul_sub, sum_sub_distrib]
theorem sm_mul : ∑ i ∈ range n, x i * (t * c i) = t * ∑ i ∈ range n, x i * c i := by
  simp only [mul_sum, mul_left_comm t]
theorem Pos.cs (h : Pos B) : B (lc n x v) (lc n x v) ≤ (∑ i ∈ range n, x i * x i) * ∑ i ∈ range n, B (v i) (v i) := by
  have := sle (n := n) fun i _ => sle (n := n) fun j _ => h.amgm one_pos (x j • v i) (x i • v j)
  --> this : ∑ i ∈ range n, ∑ i_1 ∈ range n, 2 * (B (x i_1 • v i)) (x i • v i_1) ≤ ∑ i ∈ range n, ∑ i_1 ∈ range n, (1 * (B (x i_1 • v i)) (x i_1 • v i) + 1 / 1 * (B (x i • v i_1)) (x i • v i_1))
  simp only [map_smul, LinearMap.smul_apply, smul_eq_mul, div_one, one_mul, ← mul_assoc (x _), sum_add_distrib, ← mul_sum, ← sum_mul] at this
  --> this : 2 * ∑ i ∈ range n, ∑ i_1 ∈ range n, x i * x i_1 * (B (v i)) (v i_1) ≤ (∑ i ∈ range n, x i * x i) * ∑ i ∈ range n, (B (v i)) (v i) + (∑ i ∈ range n, x i * x i) * ∑ i ∈ range n, (B (v i)) (v i)
  rw [← bf_outer, bf]; /-> ⊢ ∑ a ∈ range n, ∑ b ∈ range n, x a * x b * (B (v a)) (v b) ≤ … -/ linarith
end
def cy (A r : ℕ) : O := lc 843 (cY A r) z
theorem chg_pos (A) : 0 < chg A := by unfold chg; split_ifs <;> norm_num
theorem coarse (h : Stu.Facts) (h1 : One.Facts) {A : ℕ} (hA : A < 4) (u : O) :
    9.36 * VA A u u ≤ 0.92 * T u u + 0.60835 * S u u + ∑ r ∈ range 204, S (cy A r) u * S (cy A r) u := by
  let x (q) := 1.058 * (11 - (ql q : ℝ) - qj q) * VA A (stu A q) u
  let w (r) := lc 506 (fun q => cW A q r) x
  have a := posR.psd (h1.1 A hA) x
  --> a : 0 ≤ bf BR 506 506 (fun p q => (if p = q then 3.336 / (1.058 * (11 - ↑(ql p) - ↑(qj p))) - 1.003 else 0) + ∑ r ∈ range 204, cW A p r * cX A q r) x x
  have o : bf BR 204 506 (fun r q => cO A q r) w x = S (lc 204 w (cy A)) (lc 506 x (sfit A)) := by
    rw [← bf_B]; /-> ⊢ bf BR 204 506 (fun r q => cO A q r) w x = bf BR 204 506 (fun a b => (S (cy A a)) (sfit A b)) w x -/ exact bf_eq fun r _ q hq => by simp only [cO, sO_eq h A hq, lc_r]; /-> r : ℕ;  x✝ : r < 204;  q : ℕ;  hq : q < 506  ⊢ (S (sfit A q)) (lc 843 (cY A r) z) = (S (cy A r)) (sfit A q) -/ exact posS.symm _ _
  rw [bf_add, bf_diag, bf_l (C := fun r q => cW A q r)] at a
  --> a : 0 ≤ ∑ a ∈ range 506, (3.336 / (1.058 * (11 - ↑(ql a) - ↑(qj a))) - 1.003) * (BR (x a)) (x a) + bf BR 204 506 (fun r q => cX A q r) (fun r => lc 506 (fun q => cW A q r) x) x
  simp only [cX] at a
  --> a : 0 ≤ … + bf BR 204 506 (fun r q => 2 * cO A q r - ∑ s ∈ range 204, cM A r s * cW A q s) … x
  rw [bf_sub, bf_mul, o, bf_r (C := fun r q => cW A q r)] at a
  --> a : 0 ≤ … + (2 * (S (lc 204 w (cy A))) (lc 506 x (sfit A)) - bf BR 204 204 (cM A) … fun r => lc 506 (fun q => cW A q r) x)
  unfold cM at a; simp only [cR, mR_eq, lc_r, lc_l, ← cy.eq_1] at a
  --> a : 0 ≤ … + (… - bf BR 204 204 (fun r s => (3.336 * if r = s then 1.0 else 0) + 1.003 * ((RA A) (cy A r)) (cy A s)) … …)
  rw [bf_add, bf_mul, bf_mul, bf_diag, bf_B] at a
  --> a : 0 ≤ … + (… - (3.336 * ∑ a ∈ range 204, 1.0 * (BR (lc 506 (fun q => cW A q a) x)) (lc 506 (fun q => cW A q a) x) + 1.003 * ((RA A) (lc 204 … (cy A))) (lc 204 (fun r => lc 506 (fun q => cW A q r) x) (cy A))))
  simp only [BR_apply, sub_mul (_ / _ : ℝ), sum_sub_distrib, ← mul_sum] at a
  --> a : 0 ≤ ∑ x_1 ∈ range 506, 3.336 / (1.058 * (11 - ↑(ql x_1) - ↑(qj x_1))) * (x x_1 * x x_1) - 1.003 * ∑ i ∈ range 506, x i * x i + (… - (3.336 * (1.0 * ∑ i ∈ range 204, lc 506 (fun q => cW A q i) x * lc 506 (fun q => cW A q i) x) + …))
  have n : VA A (lc 506 x (stu A)) (lc 506 x (stu A)) = ∑ q ∈ range 506, x q * x q := by
    rw [← bf_B, bf_eq fun p hp q hq => stu_on h A hp hq, bf_one]; /-> ⊢ ∑ a ∈ range 506, (BR (x a)) (x a) = ∑ q ∈ range 506, x q * x q -/ rfl
  have e1 : ∑ q ∈ range 506, 3.336 / (1.058 * (11 - (ql q : ℝ) - qj q)) * (x q * x q) = 3.336 * VA A (lc 506 x (stu A)) u := by
    rw [← lc_l, mul_sum]; refine sc fun q => ?_
    --> q : ℕ
    --> ⊢ 3.336 / (1.058 * (11 - ↑(ql q) - ↑(qj q))) * (x q * x q) = 3.336 * (x q * ((VA A) (stu A q)) u)
    simp only [x]; generalize 1.058 * (11 - (ql q : ℝ) - qj q) = d
    --> d : ℝ
    --> ⊢ 3.336 / d * (d * ((VA A) (stu A q)) u * (d * ((VA A) (stu A q)) u)) = 3.336 * (d * ((VA A) (stu A q)) u * ((VA A) (stu A q)) u)
    by_cases h : d = 0; simp [h]; /-> h : ¬d = 0 -/ field_simp
  have e2 : VA A (lc 506 x (stu A)) u = 0.92 * ∑ q ∈ range 506, 1.15 * (11 - (ql q : ℝ) - qj q) * VA A (stu A q) u ^ 2 := by
    rw [← lc_l, mul_sum]; /-> ⊢ ∑ i ∈ range 506, x i * ((VA A) (stu A i)) u = ∑ i ∈ range 506, 0.92 * (1.15 * (11 - ↑(ql i) - ↑(qj i)) * ((VA A) (stu A i)) u ^ 2) -/ exact sc fun q => by simp only [x]; /-> q : ℕ  ⊢ 1.058 * (11 - ↑(ql q) - ↑(qj q)) * ((VA A) (stu A q)) u * ((VA A) (stu A q)) u = 0.92 * (1.15 * (11 - ↑(ql q) - ↑(qj q)) * ((VA A) (stu A q)) u ^ 2) -/ ring
  have er := ((posV A).cs (n := 506) (x := x)).trans (mul_le_mul_of_nonneg_left (stu_err h A) (snn fun _ _ => mul_self_nonneg _))
  --> er : ((VA A) (lc 506 x fun i => stu A i - sfit A i)) (lc 506 x fun i => stu A i - sfit A i) ≤ (∑ i ∈ range 506, x i * x i) * 9e-6
  rw [lc_sub'] at er
  --> er : ((VA A) (lc 506 x (stu A) - lc 506 x (sfit A))) (lc 506 x (stu A) - lc 506 x (sfit A)) ≤ (∑ i ∈ range 506, x i * x i) * 9e-6
  have b := sle (n := 204) fun r _ => posR.amgm one_pos (w r) (S (cy A r) u)
  --> b : ∑ i ∈ range 204, 2 * (BR (w i)) ((S (cy A i)) u) ≤ ∑ i ∈ range 204, (1 * (BR (w i)) (w i) + 1 / 1 * (BR ((S (cy A i)) u)) ((S (cy A i)) u))
  simp only [BR_apply, div_one, one_mul, sum_add_distrib, ← mul_sum, lc_l] at b
  --> b : 2 * (S (lc 204 w (cy A))) u ≤ ∑ x ∈ range 204, w x * w x + (S (lc 204 (fun i => (S (cy A i)) u) (cy A))) u
  have c1 := cs A (lc 506 x (stu A) - (3.336 : ℝ) • u) (lc 204 w (cy A))
  --> c1 : 2 * (S (lc 204 w (cy A))) (lc 506 x (stu A) - 3.336 • u) ≤ ((VA A) (lc 506 x (stu A) - 3.336 • u)) (lc 506 x (stu A) - 3.336 • u) + ((RA A) (lc 204 w (cy A))) (lc 204 w (cy A))
  have c2 := cs A (lc 506 x (stu A) - lc 506 x (sfit A)) ((-0.003 : ℝ) • lc 204 w (cy A))
  --> c2 : 2 * (S (-3e-3 • lc 204 w (cy A))) (lc 506 x (stu A) - lc 506 x (sfit A)) ≤ ((VA A) (lc 506 x (stu A) - lc 506 x (sfit A))) (lc 506 x (stu A) - lc 506 x (sfit A)) + ((RA A) (-3e-3 • lc 204 w (cy A))) (-3e-3 • lc 204 w (cy A))
  simp only [map_sub, map_smul, LinearMap.sub_apply, LinearMap.smul_apply, smul_eq_mul, (posV A).symm u (lc _ _ _)] at c1 c2 er
  --> c1 : 2 * ((S (lc 204 w (cy A))) (lc 506 x (stu A)) - 3.336 * (S (lc 204 w (cy A))) u) ≤ ((VA A) (lc 506 x (stu A))) (lc 506 x (stu A)) - 3.336 * ((VA A) (lc 506 x (stu A))) u - 3.336 * (((VA A) (lc 506 x (stu A))) u - 3.336 * ((VA A) u) u) + …
  --> c2 : 2 * (-3e-3 * (S (lc 204 w (cy A))) (lc 506 x (stu A)) - -3e-3 * (S (lc 204 w (cy A))) (lc 506 x (sfit A))) ≤ ((VA A) (lc 506 x (stu A))) (lc 506 x (stu A)) - ((VA A) (lc 506 x (sfit A))) (lc 506 x (stu A)) - (((VA A) (lc 506 x (stu A))) (lc 506 x (sfit A)) - ((VA A) (lc 506 x (sfit A))) (lc 506 x (sfit A))) + -3e-3 * (-3e-3 * ((RA A) (lc 204 w (cy A))) (lc 204 w (cy A)))
  --> er : ((VA A) (lc 506 x (stu A))) (lc 506 x (stu A)) - ((VA A) (lc 506 x (sfit A))) (lc 506 x (stu A)) - (((VA A) (lc 506 x (stu A))) (lc 506 x (sfit A)) - ((VA A) (lc 506 x (sfit A))) (lc 506 x (sfit A))) ≤ (∑ i ∈ range 506, x i * x i) * 9e-6
  simp only [w] at a b c1 c2
  --> a : 0 ≤ … + (2 * (S …) (lc 506 x (sfit A)) - (3.336 * (1.0 * ∑ i ∈ range 204, lc 506 (fun q => cW A q i) x * lc 506 (fun q => cW A q i) x) + 1.003 * ((RA A) …) (lc 204 (fun r => lc 506 (fun q => cW A q r) x) (cy A))))
  --> c1 : 2 * ((S (lc 204 (fun r => lc 506 (fun q => cW A q r) x) (cy A))) (lc 506 x (stu A)) - 3.336 * (S (lc 204 (fun r => lc 506 (fun q => cW A q r) x) (cy A))) u) ≤ … + ((RA A) (lc 204 (fun r => lc 506 (fun q => cW A q r) x) (cy A))) (lc 204 (fun r => lc 506 (fun q => cW A q r) x) (cy A))
  --> c2 : 2 * (-3e-3 * (S (lc 204 (fun r => lc 506 (fun q => cW A q r) x) (cy A))) (lc 506 x (stu A)) - -3e-3 * (S (lc 204 (fun r => lc 506 (fun q => cW A q r) x) (cy A))) (lc 506 x (sfit A))) ≤ … + -3e-3 * (-3e-3 * ((RA A) (lc 204 (fun r => lc 506 (fun q => cW A q r) x) (cy A))) (lc 204 (fun r => lc 506 (fun q => cW A q r) x) (cy A)))
  --> b : 2 * (S (lc 204 (fun r => lc 506 (fun q => cW A q r) x) (cy A))) u ≤ ∑ x_1 ∈ range 204, lc 506 (fun q => cW A q x_1) x * lc 506 (fun q => cW A q x_1) x + …
  rw [lc_l]; /-> ⊢ 9.36 * ((VA A) u) u ≤ 0.92 * (T u) u + 0.60835 * (S u) u + (S (lc 204 (fun r => (S (cy A r)) u) (cy A))) u -/ linarith [stu_T h A u]
def HB : BF O := T - ∑ A ∈ range 4, chg A • VA A
theorem HB_eq (u v : O) : HB u v = T u v - ∑ A ∈ range 4, chg A * VA A u v := by simp [HB]
def oF : O →ₗ[ℝ] O := ∑ A ∈ range 4, (chg A / 9) • ∑ r ∈ range 204, (S (cy A r)).smulRight (cy A r)
theorem oF_eq (u v : O) : S (oF u) v = ∑ A ∈ range 4, chg A / 9 * ∑ r ∈ range 204, S (cy A r) u * S (cy A r) v := by simp [oF]
theorem Fc_eq (a b) : Fc a b = Fc0 a b := tri rfl (by simp only [Fc0, mul_comm (cYt _ a _)])
theorem s4 {M : Type*} [AddCommMonoid M] (f : ℕ → M) : ∑ i ∈ range 4, f i = f 0 + f 1 + f 2 + f 3 := by
  simp [sum_range_succ]
theorem one_body (h : Stu.Facts) (h1 : One.Facts) (u : O) :
    bf BR 843 843 Ff (fun a => S (z a) u) (fun a => S (z a) u) ≤ HB u u + 0.60835 * S u u := by
  let x (r) := fk r * S (lc 843 (fun a => fJ a r) z) u
  have L (c : ℕ → ℝ) : lc 843 c (fun a => S (z a) u) = S (lc 843 c z) u := lc_l
  have f (r) : lc 843 (fF r) z = oF (lc 843 (fP r) z) := by
    have this (a : ℕ) : fF r a = ∑ A ∈ range 4, chg A / 9 * ∑ s ∈ range 204, S (cy A s) (lc 843 (fP r) z) * cY A s a := by
      simp only [fF, fS, mS_eq, lc_r (v := z)]; simp only [Fc_eq, Fc0, cYt, cy, ← lc_l, sum_mul, mul_sum]
      --> ⊢ ∑ x ∈ range 843, ∑ x_1 ∈ range 4, ∑ i ∈ range 204, chg x_1 / 9 * (cY x_1 i a * cY x_1 i x) * (S (z x)) (lc 843 (fP r) z) = ∑ x ∈ range 4, ∑ x_1 ∈ range 204, ∑ i ∈ range 843, chg x / 9 * (cY x x_1 i * (S (z i)) (lc 843 (fP r) z) * cY x x_1 a)
      rw [sum_comm]; refine sc fun A => ?_; rw [sum_comm]; /-> A : ℕ  ⊢ ∑ y ∈ range 204, ∑ x ∈ range 843, chg A / 9 * (cY A y a * cY A y x) * (S (z x)) (lc 843 (fP r) z) = ∑ x ∈ range 204, ∑ i ∈ range 843, chg A / 9 * (cY A x i * (S (z i)) (lc 843 (fP r) z) * cY A x a) -/ exact sc fun _ => sc fun _ => by ring
    rw [funext this]; simp only [← lc_lc, ← cy.eq_1]; generalize lc 843 (fP r) z = p; /-> p : O  ⊢ (lc 4 (fun i => chg i / 9) fun i => lc 204 (fun i_1 => (S (cy i i_1)) p) fun i_1 => cy i i_1) = oF p -/ simp [oF, lc]
  have g : bf BR 843 843 Ff (fun a => S (z a) u) (fun a => S (z a) u) =
      S (lc nf x fun r => lc 843 (fun a => fJ a r) z) u - S (oF u) u := by
    have this (a b : ℕ) : Ff a b = ∑ r ∈ range nf, fK a r * fJ b r - Fc0 a b :=
      congrArg₂ _ (tri rfl (sc fun r => by simp only [fK]; ring)) (Fc_eq a b)
    rw [funext₂ this, bf_sub, bf_gram (A := fun r a => fK a r) (C := fun r a => fJ a r), ← lc_l, oF_eq]
    --> ⊢ (∑ r ∈ range nf, (BR (lc 843 (fun a => fK a r) fun a => (S (z a)) u)) (lc 843 (fun a => fJ a r) fun a => (S (z a)) u) - bf BR 843 843 Fc0 (fun a => (S (z a)) u) fun a => (S (z a)) u) = ∑ i ∈ range nf, x i * (S (lc 843 (fun a => fJ a i) z)) u - ∑ A ∈ range 4, chg A / 9 * ∑ r ∈ range 204, (S (cy A r)) u * (S (cy A r)) u
    unfold Fc0; simp only [cYt, fK, lc_mul, L]; rw [bf_sum]; /-> ⊢ (∑ x ∈ range nf, (BR ((S (fk x • lc 843 (fun a => fJ a x) z)) u)) ((S (lc 843 (fun a => fJ a x) z)) u) - ∑ r ∈ range 4, bf BR 843 843 (fun a b => chg r / 9 * ∑ r_1 ∈ range 204, cY r r_1 a * cY r r_1 b) (fun a => (S (z a)) u) fun a => (S (z a)) u) = … -/ simp only [bf_mul, bf_gram, L, map_smul, LinearMap.smul_apply, smul_eq_mul, BR_apply, x, cy, mul_assoc]
  have a := posR.psd h1.2.1 x
  --> a : 0 ≤ bf BR nf nf (fun r s => (if r = s then 1 / fk r else 0) - fA r s) x x
  have d : ∑ r ∈ range nf, 1 / fk r * BR (x r) (x r) = S (lc nf x fun r => lc 843 (fun a => fJ a r) z) u := by
    rw [← lc_l]; refine sc fun r => ?_
    --> r : ℕ  ⊢ 1 / fk r * (BR (x r)) (x r) = x r * (S (lc 843 (fun a => fJ a r) z)) u
    simp only [x, BR_apply]; by_cases h : fk r = 0; simp [h]; /-> h : ¬fk r = 0  ⊢ 1 / fk r * (fk r * (S (lc 843 (fun a => fJ a r) z)) u * (fk r * (S (lc 843 (fun a => fJ a r) z)) u)) = fk r * (S (lc 843 (fun a => fJ a r) z)) u * (S (lc 843 (fun a => fJ a r) z)) u -/ field_simp
  rw [bf_sub, bf_diag, d] at a
  --> a : 0 ≤ (S (lc nf x fun r => lc 843 (fun a => fJ a r) z)) u - bf BR nf nf fA x x
  have J : lc nf x (fun r => lc 843 (fun a => fJ a r) z) = lc nf x (fun r => lc 843 (fT r) z) -
      ∑ A ∈ range 4, chg A • lc nf x (fun r => lc 843 (fY A r) z) + (0.60835 : ℝ) • lc nf x (fun r => lc 843 (fP r) z) +
      oF (lc nf x fun r => lc 843 (fP r) z) := by
    simp only [fJ, s4, lc_add, lc_sub, lc_mul, lc_add', lc_sub', lc_smul', f, ← map_lc]
  unfold fA at a
  --> a : 0 ≤ … - bf BR nf nf (fun r s => ∑ a ∈ range 843, fP r a * fXP s a + ∑ a ∈ range 843, fT r a * fXT s a + ∑ A ∈ range 4, chg A * ∑ a ∈ range 843, fY A r a * fXY A s a + ∑ a ∈ range 843, fF r a * fS s a) x x
  simp only [fXP, fXT, fXY, fS, fH, s4, mS_eq, mT_eq, mV_eq, mR_eq, mI_eq, sm_add, sm_sub, sm_mul, lc_r, lc_l, bf_add, bf_sub, bf_mul, bf_B, f, ← map_lc] at a
  rw [g]; rw [J] at a ⊢
  --> ⊢ (S ((((lc nf x fun r => lc 843 (fT r) z) - ∑ A ∈ range 4, chg A • lc nf x fun r => lc 843 (fY A r) z) + 0.60835 • lc nf x fun r => lc 843 (fP r) z) + oF (lc nf x fun r => lc 843 (fP r) z))) u - (S (oF u)) u ≤ (HB u) u + 0.60835 * (S u) u
  clear g J d f L
  generalize lc nf x (fun r => lc 843 (fP r) z) = p at *
  --> p : O  ⊢ (S (… + 0.60835 • p + oF p)) u - (S (oF u)) u ≤ (HB u) u + 0.60835 * (S u) u
  generalize lc nf x (fun r => lc 843 (fT r) z) = t at *
  --> t : O  ⊢ (S ((t - …) + 0.60835 • p + oF p)) u - (S (oF u)) u ≤ (HB u) u + 0.60835 * (S u) u
  obtain ⟨y, hy⟩ : ∃ y : ℕ → O, ∀ A, lc nf x (fun r => lc 843 (fY A r) z) = y A := ⟨_, fun _ => rfl⟩
  have c := sle fun A hA => mul_le_mul_of_nonneg_left (coarse h h1 hA (u - p)) (chg_pos A).le
  --> c : ∑ i ∈ range 4, chg i * (9.36 * ((VA i) (u - p)) (u - p)) ≤ ∑ i ∈ range 4, chg i * (0.92 * (T (u - p)) (u - p) + 0.60835 * (S (u - p)) (u - p) + ∑ r ∈ range 204, (S (cy i r)) (u - p) * (S (cy i r)) (u - p))
  have c1 := csT (p + (0.08 : ℝ) • (u - p)) t
  --> c1 : 2 * (S t) (p + 8e-2 • (u - p)) ≤ (T (p + 8e-2 • (u - p))) (p + 8e-2 • (u - p)) + (TI t) t
  have c2 := sle (n := 4) fun A _ => mul_le_mul_of_nonneg_left (cs A (p - (0.04 : ℝ) • (u - p)) (y A)) (chg_pos A).le
  --> c2 : ∑ i ∈ range 4, chg i * (2 * (S (y i)) (p - 4e-2 • (u - p))) ≤ ∑ i ∈ range 4, chg i * (((VA i) (p - 4e-2 • (u - p))) (p - 4e-2 • (u - p)) + ((RA i) (y i)) (y i))
  have o := oF_eq (u - p) (u - p)
  --> o : (S (oF (u - p))) (u - p) = ∑ A ∈ range 4, chg A / 9 * ∑ r ∈ range 204, (S (cy A r)) (u - p) * (S (cy A r)) (u - p)
  have s : S (oF u) p = S (oF p) u := by simp only [oF_eq, mul_comm (S _ u)]
  have ts : T u p = T p u := by rw [T_eq, T_eq, form₁_comm]
  have ch : chg 0 = 3 ∧ chg 1 = 2 ∧ chg 2 = 2 ∧ chg 3 = 2 := by norm_num [chg]
  simp only [HB_eq, hy, s4, ch, map_add, map_sub, map_smul, LinearMap.add_apply, LinearMap.sub_apply, LinearMap.smul_apply, smul_eq_mul,
    (posV _).symm u p, posS.symm u p, ts, s] at a c c1 c2 o ⊢
  --> c1 : 2 * ((S t) p + 8e-2 * ((S t) u - (S t) p)) ≤ (T p) p + 8e-2 * ((T p) u - (T p) p) + 8e-2 * ((T p) u + 8e-2 * ((T u) u - (T p) u) - ((T p) p + 8e-2 * ((T p) u - (T p) p))) + (TI t) t
  --> ⊢ (S t) u - (3 * (S (y 0)) u + 2 * (S (y 1)) u + 2 * (S (y 2)) u + 2 * (S (y 3)) u) + 0.60835 * (S p) u + (S (oF p)) u - (S (oF u)) u ≤ (T u) u - (3 * ((VA 0) u) u + 2 * ((VA 1) u) u + 2 * ((VA 2) u) u + 2 * ((VA 3) u) u) + 0.60835 * (S u) u
  linarith
end G
end
end

-- Module Sys
section
noncomputable section
namespace G
open Finset QM Real Numerics MeasureTheory TensorProduct
abbrev PP := TensorProduct ℝ O O
def ev : PP →ₗ[ℝ] (Config 2 → ℝ) := TensorProduct.lift (LinearMap.mk₂ ℝ (fun (u v : O) (y : Config 2) => u.f (y 0) * v.f (y 1))
  (by intros; ext; simp; ring) (by intros; ext; simp; ring) (by intros; ext; simp; ring) (by intros; ext; simp; /-> c✝ : ℝ;  m✝ n✝ : O;  x✝ : Config 2  ⊢ m✝.f (x✝ 0) * (c✝ * n✝.f (x✝ 1)) = c✝ * (m✝.f (x✝ 0) * n✝.f (x✝ 1)) -/ ring))
theorem ev_t (u v : O) : ev (u ⊗ₜ v) = fun y => u.f (y 0) * v.f (y 1) := rfl
@[fun_prop] theorem ev_rapid (F : PP) : Rapid (ev F) := by
  induction F using TensorProduct.induction_on with
  --> ⊢ Rapid (ev 0)
  | zero => rw [map_zero]; /-> ⊢ Rapid 0 -/ exact Trial.zero.rapid
  --> u v : O  ⊢ Rapid (ev (u ⊗ₜ[ℝ] v))
  | tmul u v => exact (u.tr.pair v.tr).rapid
  --> F G : O ⊗[ℝ] O;  a : Rapid (ev F);  b : Rapid (ev G)  ⊢ Rapid (ev (F + G))
  | add F G a b => rw [map_add]; /-> ⊢ Rapid (ev F + ev G) -/ exact a.add b
def RR : BF PP := mkB (fun F G => ∫ y : Config 2, ‖y 0 - y 1‖ * (ev F y * ev G y))
  (fun u v => by simp only [mul_comm])
  (fun u v y => by
    --> ⊢ ∫ (y_1 : Config 2), ‖y_1 0 - y_1 1‖ * (ev (u + v) y_1 * ev y y_1) = (∫ (y_1 : Config 2), ‖y_1 0 - y_1 1‖ * (ev u y_1 * ev y y_1)) + ∫ (y_1 : Config 2), ‖y_1 0 - y_1 1‖ * (ev v y_1 * ev y y_1)
    have a := ev_rapid u; have b := ev_rapid v; have c := ev_rapid y
    --> a : Rapid (ev u);  b : Rapid (ev v);  c : Rapid (ev y)
    simp only [map_add]
    --> ⊢ ∫ (y_1 : Config 2), ‖y_1 0 - y_1 1‖ * ((ev u + ev v) y_1 * ev y y_1) = …
    generalize ev u = u at *; generalize ev v = v at *; generalize ev y = y at *
    --> u : Config 2 → ℝ;  a : Rapid u;  v : Config 2 → ℝ;  b : Rapid v;  y : Config 2 → ℝ;  c : Rapid y
    --> ⊢ ∫ (y_1 : Config 2), ‖y_1 0 - y_1 1‖ * ((u + v) y_1 * y y_1) = (∫ (y_1 : Config 2), ‖y_1 0 - y_1 1‖ * (u y_1 * y y_1)) + ∫ (y_1 : Config 2), ‖y_1 0 - y_1 1‖ * (v y_1 * y y_1)
    rw [← integral_add (by fun_prop) (by fun_prop)]; congr 1; ext; simp; /-> x✝ : Config 2  ⊢ ‖x✝ 0 - x✝ 1‖ * ((u x✝ + v x✝) * y x✝) = ‖x✝ 0 - x✝ 1‖ * (u x✝ * y x✝) + ‖x✝ 0 - x✝ 1‖ * (v x✝ * y x✝) -/ ring)
  (fun c u v => by rw [← integral_const_mul]; congr 1; ext; simp; /-> x✝ : Config 2  ⊢ ‖x✝ 0 - x✝ 1‖ * (c * ev u x✝ * ev v x✝) = c * (‖x✝ 0 - x✝ 1‖ * (ev u x✝ * ev v x✝)) -/ ring)
theorem RR_eq (F G) : RR F G = ∫ y : Config 2, ‖y 0 - y 1‖ * (ev F y * ev G y) := rfl
theorem posRR : Pos RR := ⟨fun u v => by simp only [RR_eq, mul_comm],
  fun u => integral_nonneg fun x => mul_nonneg (norm_nonneg _) (mul_self_nonneg _)⟩
theorem r12_RR (a b c d) : r12 a b c d = RR (z a ⊗ₜ z b) (z c ⊗ₜ z d) := r12_eq a b c d
def sw : PP →ₗ[ℝ] PP := (TensorProduct.comm ℝ O O).toLinearMap
theorem sw_t (u v : O) : sw (u ⊗ₜ v) = v ⊗ₜ u := rfl
theorem sw_sw (F) : sw (sw F) = F := TensorProduct.comm_comm ..
theorem RR_sw (F G) : RR (sw F) (sw G) = RR F G := by
  have e (F y) : ev (sw F) y = ev F (y ∘ Equiv.swap 0 1) := by
    induction F using TensorProduct.induction_on with
    --> ⊢ ev (sw 0) y = ev 0 (y ∘ ⇑(Equiv.swap 0 1))
    | zero => simp
    --> u v : O  ⊢ ev (sw (u ⊗ₜ[ℝ] v)) y = ev (u ⊗ₜ[ℝ] v) (y ∘ ⇑(Equiv.swap 0 1))
    | tmul u v => simp [sw_t, ev_t, mul_comm]
    --> F G : O ⊗[ℝ] O;  a : ev (sw F) y = ev F (y ∘ ⇑(Equiv.swap 0 1))
    --> b : ev (sw G) y = ev G (y ∘ ⇑(Equiv.swap 0 1))
    --> ⊢ ev (sw (F + G)) y = ev (F + G) (y ∘ ⇑(Equiv.swap 0 1))
    | add F G a b => simp only [map_add, Pi.add_apply, a, b]
  rw [RR_eq, RR_eq, ← (volume_measurePreserving_piCongrLeft (fun _ : Fin 2 => Space) (Equiv.swap 0 1)).symm.integral_comp'
    fun y => ‖y 0 - y 1‖ * (ev F y * ev G y)]
  --> ⊢ ∫ (y : Config 2), ‖y 0 - y 1‖ * (ev (sw F) y * ev (sw G) y) = ∫ (x : Fin 2 → Space), ‖(MeasurableEquiv.piCongrLeft (fun x => Space) (Equiv.swap 0 1)).symm x 0 - (MeasurableEquiv.piCongrLeft (fun x => Space) (Equiv.swap 0 1)).symm x 1‖ * (ev F ((MeasurableEquiv.piCongrLeft (fun x => Space) (Equiv.swap 0 1)).symm x) * ev G ((MeasurableEquiv.piCongrLeft (fun x => Space) (Equiv.swap 0 1)).symm x))
  congr 1; ext y; rw [e, e, norm_sub_rev]; /-> y : Config 2  ⊢ ‖y 1 - y 0‖ * (ev F (y ∘ ⇑(Equiv.swap 0 1)) * ev G (y ∘ ⇑(Equiv.swap 0 1))) = ‖… y 0 - … y 1‖ * (ev F (… y) * ev G (… y)) -/ rfl
def dl (s t : ℕ) : ℝ := if s = t then 1 else 0
structure Sys (H : Type) [AddCommGroup H] [Module ℝ H] where
  B : BF H
  pos : Pos B
  a : ℕ → O →ₗ[ℝ] H →ₗ[ℝ] H
  c : ℕ → O →ₗ[ℝ] H →ₗ[ℝ] H
  adj : ∀ s f x y, B (c s f x) y = B x (a s f y)
  aa : ∀ s t f g x, a s f (a t g x) = -a t g (a s f x)
  ac : ∀ s t f g x, a s f (c t g x) = (dl s t * S f g) • x - c t g (a s f x)
  Num : ℕ → ℝ → H → Prop
  num_a : ∀ {t n x} s f, Num t n x → Num t (n - dl s t) (a s f x)
  num_c : ∀ {t n x} s f, Num t n x → Num t (n + dl s t) (c s f x)
  bessel : ∀ {t n x m} {f : ℕ → O}, Num t n x → psd m (fun p q => (if p = q then 1 else 0) - S (f p) (f q)) →
    ∑ r ∈ range m, B (a t (f r) x) (a t (f r) x) ≤ n * B x x
  Φ : H
  one : B Φ Φ = 1
section
variable {H : Type} [AddCommGroup H] [Module ℝ H] (Y : Sys H)
def Sys.P (s t : ℕ) : PP →ₗ[ℝ] H := TensorProduct.lift (LinearMap.mk₂ ℝ (fun f g => Y.a t g (Y.a s f Y.Φ))
  (by simp) (by simp) (by simp) (by simp))
theorem Sys.P_t (s t f g) : Y.P s t (f ⊗ₜ g) = Y.a t g (Y.a s f Y.Φ) := rfl
def Sys.rho : BF PP := ∑ s ∈ range 2, ∑ t ∈ range 2, Y.B.compl₁₂ (Y.P s t) (Y.P s t)
theorem Sys.rho_eq (F G) : Y.rho F G = ∑ s ∈ range 2, ∑ t ∈ range 2, Y.B (Y.P s t F) (Y.P s t G) := by
  simp [Sys.rho]
def Sys.ga (s : ℕ) : BF O := Y.B.compl₁₂ ((Y.a s).flip Y.Φ) ((Y.a s).flip Y.Φ)
theorem Sys.ga_eq (s f g) : Y.ga s f g = Y.B (Y.a s f Y.Φ) (Y.a s g Y.Φ) := rfl
theorem Sys.pos_ga (s) : Pos (Y.ga s) := ⟨fun _ _ => Y.pos.symm _ _, fun _ => Y.pos.nn _⟩
theorem Sys.pos_rho : Pos Y.rho := ⟨fun F G => by simp only [Y.rho_eq]; /-> ⊢ ∑ s ∈ range 2, ∑ t ∈ range 2, (Y.B ((Y.P s t) F)) ((Y.P s t) G) = ∑ s ∈ range 2, ∑ t ∈ range 2, (Y.B ((Y.P s t) G)) ((Y.P s t) F) -/ exact sc fun _ => sc fun _ => Y.pos.symm _ _,
  fun F => by rw [Y.rho_eq]; /-> ⊢ 0 ≤ ∑ s ∈ range 2, ∑ t ∈ range 2, (Y.B ((Y.P s t) F)) ((Y.P s t) F) -/ exact snn fun _ _ => snn fun _ _ => Y.pos.nn _⟩
theorem Sys.P_sw (s t F) : Y.P s t (sw F) = -Y.P t s F := by
  induction F using TensorProduct.induction_on with
  --> ⊢ (Y.P s t) (sw 0) = -(Y.P t s) 0
  | zero => simp
  --> u v : O  ⊢ (Y.P s t) (sw (u ⊗ₜ[ℝ] v)) = -(Y.P t s) (u ⊗ₜ[ℝ] v)
  | tmul u v => exact Y.aa ..
  --> F G : O ⊗[ℝ] O;  a : (Y.P s t) (sw F) = -(Y.P t s) F;  b : (Y.P s t) (sw G) = -(Y.P t s) G
  --> ⊢ (Y.P s t) (sw (F + G)) = -(Y.P t s) (F + G)
  | add F G a b => simp only [map_add, a, b, neg_add]
theorem Sys.rho_sw (F G) : Y.rho (sw F) (sw G) = Y.rho F G := by
  rw [Y.rho_eq, Y.rho_eq, sum_comm]; /-> ⊢ ∑ y ∈ range 2, ∑ x ∈ range 2, (Y.B ((Y.P x y) (sw F))) ((Y.P x y) (sw G)) = ∑ s ∈ range 2, ∑ t ∈ range 2, (Y.B ((Y.P s t) F)) ((Y.P s t) G) -/ simp [Y.P_sw]
end
def Star (ρ : BF PP) (V : ℝ) : Prop := ∀ (I : Finset (ℕ × ℕ)) (F G : ℕ × ℕ → PP),
  2 * ∑ a ∈ I, ρ (F a) (G a) - ∑ a ∈ I, ∑ b ∈ I, RR (F a) (F b) * ρ (G a) (G b) ≤ 2 * V
def mkA {H : Type} [AddCommGroup H] [Module ℝ H] (d : (Space → ℝ) → H →ₗ[ℝ] H)
    (h : ∀ (F : Fin 2 → O) (c : Fin 2 → ℝ) x, d (fun y => ∑ a, c a * (F a).f y) x = ∑ a, c a • d (F a).f x) :
    O →ₗ[ℝ] H →ₗ[ℝ] H where
  toFun u := d u.f
  map_add' u v := LinearMap.ext fun x => by simpa using h ![u, v] ![1, 1] x
  map_smul' c u := LinearMap.ext fun x => by simpa using h ![u, u] ![c, 0] x
variable {up : ℕ} {ψ : Config 7 → ℝ}
theorem tmem {X : Type} [MeasureSpace X] {f : X → ℝ} (hf : QM.FockSpace.Tame f) : MemLp f 2 :=
  (memLp_two_iff_integrable_sq hf.2.1).2 (by simpa only [sq] using (hf.mul hf.1).2)
section
open QM.Fock QM.FockSpace
def fock (hP : Pauli up ψ) (hψ : Rapid ψ) (h1 : ∫ x, ψ x ^ 2 = 1) : Sys Fock where
  B := innerₗ _
  pos := ⟨fun x y => real_inner_comm y x, fun x => real_inner_self_nonneg (x := x)⟩
  a s := mkA (destroy s) fun F c x => destroy_sum s x (fun a _ => (F a).tr.rapid) c
  c s := mkA (create s) fun F c x => create_sum s x (fun a _ => (F a).tr.rapid) c
  adj s f x y := inner_create ..
  aa s t f g x := destroy_destroy ..
  ac s t f g x := (destroy_create s t x f.tr.rapid g.tr.rapid).trans (by
    --> ⊢ (if s = t then ∫ (y : Space), f.f y * g.f y else 0) • x - (create t g.f) ((destroy s f.f) x) = (dl s t * (S f) g) • x - ((mkA (create t) ⋯) g) (((mkA (destroy s) ⋯) f) x)
    congr 2; /-> ⊢ (if s = t then ∫ (y : Space), f.f y * g.f y else 0) = dl s t * (S f) g -/ simp [dl, S_eq])
  Num t n x := number t (fun _ => 1) x = n • x
  num_a {t n x} s f h := by
    --> ⊢ (number t fun x => 1) (((mkA (destroy s) ⋯) f) x) = (n - dl s t) • ((mkA (destroy s) ⋯) f) x
    change number t _ (destroy s f.f x) = _ • destroy s f.f x
    --> ⊢ (number t fun x => 1) ((destroy s f.f) x) = (n - dl s t) • (destroy s f.f) x
    rw [number_destroy t s x f.tr.rapid measurable_const fun _ => le_refl |(1:ℝ)|, h]
    --> ⊢ ((destroy s f.f) (n • x) - if s = t then (destroy s fun y => 1 * f.f y) x else 0) = (n - dl s t) • (destroy s f.f) x
    simp [dl, sub_smul]
  num_c {t n x} s f h := by
    --> ⊢ (number t fun x => 1) (((mkA (create s) ⋯) f) x) = (n + dl s t) • ((mkA (create s) ⋯) f) x
    change number t _ (create s f.f x) = _ • create s f.f x
    --> ⊢ (number t fun x => 1) ((create s f.f) x) = (n + dl s t) • (create s f.f) x
    rw [number_create t s x f.tr.rapid measurable_const fun _ => le_refl |(1:ℝ)|, h]
    --> ⊢ ((create s f.f) (n • x) + if s = t then (create s fun y => 1 * f.f y) x else 0) = (n + dl s t) • (create s f.f) x
    simp [dl, add_smul]
  bessel {t n x m f} h hf := by
    --> ⊢ ∑ r ∈ range m, ((innerₗ Fock) (((mkA (destroy t) ⋯) (f r)) x)) (((mkA (destroy t) ⋯) (f r)) x) ≤ n * ((innerₗ Fock) x) x
    have bd := (Bounded.const (X := Space) 1).onSpin t
    --> bd : Bounded (onSpin t fun x => 1)
    have tm (r) := tame_orbital ⟨t, 0⟩ (f r).tr.rapid
    --> tm : ∀ (r : ℕ), Tame (tag { spin := t, copy := 0 } (f r).f)
    refine (sum_remove_le x (s := range m) (fun r _ => tm r) bd fun w hw => ?_).trans_eq ?_
    --> w : Label × Space → ℝ;  hw : Tame w
    --> ⊢ ∑ i ∈ range m, (∫ (y : Label × Space), tag { spin := t, copy := 0 } (f i).f y * w y) ^ 2 ≤ ∫ (y : Label × Space), onSpin t (fun x => 1) y * w y * w y
    · refine le_of_eq_of_le (sc fun p => ?_) ((bessel_of_gram_le (range m) (fun r _ => tmem (tm r)) (fun c => ?_)
        (tmem (bd.mul_tame hw))).trans_eq ?_)
      --> p : ℕ
      --> ⊢ (∫ (y : Label × Space), tag { spin := t, copy := 0 } (f p).f y * w y) ^ 2 = (∫ (x : Label × Space), tag { spin := t, copy := 0 } (f p).f x * (onSpin t (fun x => 1) x * w x)) ^ 2
      · congr 2; ext y
        --> y : Label × Space  ⊢ … = tag { spin := t, copy := 0 } (f p).f y * (onSpin t (fun x => 1) y * w y)
        by_cases e : y.1 = ⟨t, 0⟩ <;> simp [tag, onSpin, e]
      --> c : ℕ → ℝ
      --> ⊢ ∑ i ∈ range m, ∑ j ∈ range m, (c i * ∫ (x : Label × Space), tag { spin := t, copy := 0 } (f i).f x * tag { spin := t, copy := 0 } (f j).f x) * c j ≤ ∑ i ∈ range m, c i ^ 2
      · have := hf c
        simp only [integral_tag (volume_label _)]
        --> ⊢ ∑ x ∈ range m, ∑ x_1 ∈ range m, (c x * ∫ (y : Space), (f x).f y * tag { spin := t, copy := 0 } (f x_1).f ({ spin := t, copy := 0 }, y)) * c x_1 ≤ ∑ i ∈ range m, c i ^ 2
        simp +contextual [mul_sub, sub_mul, S_eq, ← sq, ← mem_range, -Finset.mem_range] at this
        --> this : ∑ x ∈ range m, ∑ x_1 ∈ range m, (c x * ∫ (x_2 : Space), (f x).f x_2 * (f x_1).f x_2) * c x_1 ≤ ∑ x ∈ range m, c x ^ 2
        simpa [tag] using this
      --> ⊢ ∫ (x : Label × Space), (onSpin t (fun x => 1) x * w x) ^ 2 = …
      · simp +contextual [onSpin, sq]
    --> ⊢ inner ℝ x ((total (onSpin t fun x => 1)) x) = n * ((innerₗ Fock) x) x
    · change inner ℝ x (number t (fun _ => 1) x) = _
      --> ⊢ inner ℝ x ((number t fun x => 1) x) = n * ((innerₗ Fock) x) x
      rw [h]; /-> ⊢ inner ℝ x (n • x) = n * ((innerₗ Fock) x) x -/ exact real_inner_smul_right ..
  Φ := embed up ψ
  one := (inner_embed hP hψ hψ).trans (by simpa only [sq] using h1)
end
theorem star₂ (hψ : Test ψ) {i j : Fin 7} (h : i ≠ j) (I : Finset (ℕ × ℕ)) (F G : ℕ × ℕ → PP) :
    2 * ∑ a ∈ I, rdm₂ ψ i j (ev (F a)) (ev (G a)) - ∑ a ∈ I, ∑ b ∈ I, RR (F a) (F b) * rdm₂ ψ i j (ev (G a)) (ev (G b)) ≤
      ∫ x, 1 / ‖x i - x j‖ * ψ x ^ 2 := by
  let s := Slice.several ![i, j] (Slice.injective_pair h)
  have L (F G : PP) := s.lifts_overlaps hψ.rapid (ev_rapid F).weight (ev_rapid G).weight
  --> L : ∀ (F G : PP), s.Lifts ψ (fun u => (∫ (y : Config (Nat.succ 0).succ), ev F y * u y) * ∫ (y : Config (Nat.succ 0).succ), ev G y * u y) (s.rdm ψ (ev F) (ev G))
  simp only [s, Slice.pair_rdm] at L
  --> L : ∀ (F G : PP), (Slice.several ![i, j] ⋯).Lifts ψ … (rdm₂ ψ i j (ev F) (ev G))
  have key (u : Config 2 → ℝ) (hu : Test u) (c : ℕ × ℕ → ℝ) :
      2 * ∑ a ∈ I, (∫ y, ev (F a) y * u y) * c a - ∑ a ∈ I, ∑ b ∈ I, RR (F a) (F b) * (c a * c b) ≤
      ∫ y, 1 / ‖y 0 - y 1‖ * u y ^ 2 := by
    have e1 : ∑ a ∈ I, ∑ b ∈ I, RR (F a) (F b) * (c a * c b) = RR (∑ a ∈ I, c a • F a) (∑ a ∈ I, c a • F a) := by
      simp only [map_sum, map_smul, LinearMap.sum_apply, LinearMap.smul_apply, smul_eq_mul, mul_sum]
      --> ⊢ ∑ a ∈ I, ∑ b ∈ I, (RR (F a)) (F b) * (c a * c b) = ∑ x ∈ I, ∑ i ∈ I, c x * (c i * (RR (F i)) (F x))
      exact sum_congr rfl fun a _ => sum_congr rfl fun b _ => by rw [posRR.symm]; /-> a : ℕ × ℕ;  x✝¹ : a ∈ I;  b : ℕ × ℕ;  x✝ : b ∈ I  ⊢ (RR (F b)) (F a) * (c a * c b) = c a * (c b * (RR (F b)) (F a)) -/ ring
    have e2 : ∑ a ∈ I, (∫ y, ev (F a) y * u y) * c a = ∫ y, ev (∑ a ∈ I, c a • F a) y * u y := by
      simp only [← integral_mul_const]
      --> ⊢ ∑ x ∈ I, ∫ (a : Config 2), ev (F x) a * u a * c x = ∫ (y : Config 2), ev (∑ a ∈ I, c a • F a) y * u y
      rw [← integral_finsetSum _ fun a _ => ((ev_rapid (F a)).weight.mul_rapid hu.rapid).integrable.mul_const _]
      --> ⊢ ∫ (a : Config 2), ∑ i ∈ I, ev (F i) a * u a * c i = ∫ (y : Config 2), ev (∑ a ∈ I, c a • F a) y * u y
      congr 1; ext y; simp [sum_mul]; /-> y : Config 2  ⊢ ∑ i ∈ I, ev (F i) y * u y * c i = ∑ i ∈ I, c i * ev (F i) y * u y -/ exact sum_congr rfl fun a _ => by ring
    rw [e1, e2, RR_eq]
    --> ⊢ (2 * ∫ (y : Config 2), ev (∑ a ∈ I, c a • F a) y * u y) - ∫ (y : Config 2), ‖y 0 - y 1‖ * (ev (∑ a ∈ I, c a • F a) y * ev (∑ a ∈ I, c a • F a) y) ≤ …
    have hw := ev_rapid (∑ a ∈ I, c a • F a)
    --> hw : Rapid (ev (∑ a ∈ I, c a • F a))
    generalize ev (∑ a ∈ I, c a • F a) = w at hw
    --> w : Config 2 → ℝ;  hw : Rapid w
    --> ⊢ (2 * ∫ (y : Config 2), w y * u y) - ∫ (y : Config 2), ‖y 0 - y 1‖ * (w y * w y) ≤ …
    rw [← integral_const_mul, ← integral_sub (by fun_prop) (by fun_prop)]
    --> ⊢ ∫ (a : Config 2), 2 * (w a * u a) - ‖a 0 - a 1‖ * (w a * w a) ≤ ∫ (y : Config 2), 1 / ‖y 0 - y 1‖ * u y ^ 2
    refine integral_mono_ae (Integrable.sub (by fun_prop) (by fun_prop)) (by fun_prop) ?_
    --> ⊢ (fun a => 2 * (w a * u a) - ‖a 0 - a 1‖ * (w a * w a)) ≤ᵐ[volume] fun y => 1 / ‖y 0 - y 1‖ * u y ^ 2
    filter_upwards [ae_distinct (N := 2)] with x hx
    --> x : Config 2;  hx : ∀ (i j : Fin 2), i ≠ j → x i ≠ x j
    --> ⊢ 2 * (w x * u x) - ‖x 0 - x 1‖ * (w x * w x) ≤ 1 / ‖x 0 - x 1‖ * u x ^ 2
    have := posR.amgm (norm_sub_pos_iff.2 (hx 0 1 (by decide))) (w x) (u x)
    --> this : 2 * (BR (w x)) (u x) ≤ ‖x 0 - x 1‖ * (BR (w x)) (w x) + 1 / ‖x 0 - x 1‖ * (BR (u x)) (u x)
    simp only [BR_apply] at this; /-> this : 2 * (w x * u x) ≤ ‖x 0 - x 1‖ * (w x * w x) + 1 / ‖x 0 - x 1‖ * (u x * u x) -/ linarith
  exact (((Slice.Lifts.sum I fun a _ => L (F a) (G a)).const_mul 2).sub
    (.sum I fun a _ => .sum I fun b _ => (L (G a) (G b)).const_mul (RR (F a) (F b)))).le
    (s.lifts_mean (v := fun y => 1 / ‖y 0 - y 1‖) hψ.rapid (by fun_prop)) fun x => key _ (s.test hψ x) _
open QM.Fock in
theorem rho_rdm (hP : Pauli up ψ) (hψ : Test ψ) (h1 : ∫ x, ψ x ^ 2 = 1) (F G : PP) :
    (fock hP hψ.rapid h1).rho F G = ∑ i, ∑ j ∈ Iio i, (rdm₂ ψ i j (ev F) (ev G) + rdm₂ ψ j i (ev F) (ev G)) := by
  rw [sum_pairs_by_spin up fun i j => rdm₂ ψ i j (ev F) (ev G), Sys.rho_eq]
  --> ⊢ ∑ s ∈ range 2, ∑ t ∈ range 2, ((fock hP ⋯ h1).B (((fock hP ⋯ h1).P s t) F)) (((fock hP ⋯ h1).P s t) G) = ∑ s ∈ range 2, ∑ t ∈ range 2, ∑ i with spin up i = s, ∑ j with spin up j = t ∧ j ≠ i, rdm₂ ψ i j (ev F) (ev G)
  refine sc fun s => sc fun t => ?_
  --> s t : ℕ
  --> ⊢ ((fock hP ⋯ h1).B (((fock hP ⋯ h1).P s t) F)) (((fock hP ⋯ h1).P s t) G) = ∑ i with spin up i = s, ∑ j with spin up j = t ∧ j ≠ i, rdm₂ ψ i j (ev F) (ev G)
  let b (F G : PP) := ∑ i with spin up i = s, ∑ j with spin up j = t ∧ j ≠ i, rdm₂ ψ i j (ev F) (ev G)
  have sy (F G) : b F G = b G F := sum_congr rfl fun i _ => sum_congr rfl fun j hj => by
    --> i : Fin 7;  x✝ : i ∈ {i | spin up i = s};  j : Fin 7;  hj : j ∈ {j | spin up j = t ∧ j ≠ i}
    --> ⊢ rdm₂ ψ i j (ev F) (ev G) = rdm₂ ψ i j (ev G) (ev F)
    simpa using (Slice.several ![i, j] (Slice.injective_pair (mem_filter.1 hj).2.2.symm)).rdm_comm hψ.rapid (ev_rapid F).weight (ev_rapid G).weight
  have ad (F F' G) : b (F + F') G = b F G + b F' G := by
    simp only [b, ← sum_add_distrib]
    --> ⊢ ∑ i with spin up i = s, ∑ j with spin up j = t ∧ j ≠ i, rdm₂ ψ i j (ev (F + F')) (ev G) = ∑ x with spin up x = s, ∑ x_1 with spin up x_1 = t ∧ x_1 ≠ x, (rdm₂ ψ x x_1 (ev F) (ev G) + rdm₂ ψ x x_1 (ev F') (ev G))
    refine sum_congr rfl fun i _ => sum_congr rfl fun j hj => ?_
    --> i : Fin 7;  x✝ : i ∈ {i | spin up i = s};  j : Fin 7;  hj : j ∈ {j | spin up j = t ∧ j ≠ i}
    --> ⊢ rdm₂ ψ i j (ev (F + F')) (ev G) = rdm₂ ψ i j (ev F) (ev G) + rdm₂ ψ i j (ev F') (ev G)
    simpa [Pi.add_def] using (Slice.several ![i, j] (Slice.injective_pair (mem_filter.1 hj).2.2.symm)).rdm_sum (t := univ) hψ.rapid
      (fun a _ => (ev_rapid (![F, F'] a)).weight) (ev_rapid G).weight fun _ => 1
  have ze (G) : b 0 G = 0 := by have := ad 0 0 G; rw [add_zero] at this; /-> this : b 0 G = b 0 G + b 0 G -/ linarith
  change _ = b F G
  --> ⊢ ((fock hP ⋯ h1).B (((fock hP ⋯ h1).P s t) F)) (((fock hP ⋯ h1).P s t) G) = b F G
  induction F using TensorProduct.induction_on with
  --> ⊢ ((fock hP ⋯ h1).B (((fock hP ⋯ h1).P s t) 0)) (((fock hP ⋯ h1).P s t) G) = b 0 G
  | zero => simp only [ze, map_zero, LinearMap.zero_apply]
  --> F F' : O ⊗[ℝ] O;  a : ((fock hP ⋯ h1).B (((fock hP ⋯ h1).P s t) F)) (((fock hP ⋯ h1).P s t) G) = b F G
  --> c : ((fock hP ⋯ h1).B (((fock hP ⋯ h1).P s t) F')) (((fock hP ⋯ h1).P s t) G) = b F' G
  --> ⊢ ((fock hP ⋯ h1).B (((fock hP ⋯ h1).P s t) (F + F'))) (((fock hP ⋯ h1).P s t) G) = b (F + F') G
  | add F F' a c => simp only [map_add, LinearMap.add_apply, a, c, ad]
  | tmul u v =>
    --> u v : O
    --> ⊢ ((fock hP ⋯ h1).B (((fock hP ⋯ h1).P s t) (u ⊗ₜ[ℝ] v))) (((fock hP ⋯ h1).P s t) G) = b (u ⊗ₜ[ℝ] v) G
    induction G using TensorProduct.induction_on with
    --> ⊢ ((fock hP ⋯ h1).B (((fock hP ⋯ h1).P s t) (u ⊗ₜ[ℝ] v))) (((fock hP ⋯ h1).P s t) 0) = b (u ⊗ₜ[ℝ] v) 0
    | zero => rw [sy, ze, map_zero, map_zero]
    --> F F' : O ⊗[ℝ] O
    --> a : ((fock hP ⋯ h1).B (((fock hP ⋯ h1).P s t) (u ⊗ₜ[ℝ] v))) (((fock hP ⋯ h1).P s t) F) = b (u ⊗ₜ[ℝ] v) F
    --> c : ((fock hP ⋯ h1).B (((fock hP ⋯ h1).P s t) (u ⊗ₜ[ℝ] v))) (((fock hP ⋯ h1).P s t) F') = b (u ⊗ₜ[ℝ] v) F'
    --> ⊢ … (((fock hP ⋯ h1).P s t) (F + F')) = b (u ⊗ₜ[ℝ] v) (F + F')
    | add F F' a c => simp only [map_add, a, c, sy (u ⊗ₜ v), ad]
    --> u' v' : O  ⊢ … (((fock hP ⋯ h1).P s t) (u' ⊗ₜ[ℝ] v')) = b (u ⊗ₜ[ℝ] v) (u' ⊗ₜ[ℝ] v')
    | tmul u' v' => simp only [b, Sys.P_t, ev_t]; /-> ⊢ ((fock hP ⋯ h1).B ((((fock hP ⋯ h1).a t) v) ((((fock hP ⋯ h1).a s) u) (fock hP ⋯ h1).Φ))) ((((fock hP ⋯ h1).a t) v') ((((fock hP ⋯ h1).a s) u') (fock hP ⋯ h1).Φ)) = ∑ i with spin up i = s, ∑ j with spin up j = t ∧ j ≠ i, rdm₂ ψ i j (fun y => u.f (y 0) * v.f (y 1)) fun y => u'.f (y 0) * v'.f (y 1) -/ exact inner_destroy₂ s t hP hψ.rapid u.tr.rapid v.tr.rapid u'.tr.rapid v'.tr.rapid
def vn (y : Space) : ℝ := -∑ A ∈ range 4, chg A * (1 / ‖y - pt (nuc A)‖)
theorem nuclei_eq : nuclei = [(chg 0, pt (nuc 0)), (chg 1, pt (nuc 1)), (chg 2, pt (nuc 2)), (chg 3, pt (nuc 3))] := by
  norm_num [nuclei, chg, pt, nuc]
theorem vn_eq (y : Space) : (nuclei.map fun n => n.1 / ‖y - n.2‖).sum = -vn y := by
  simp [nuclei_eq, vn, s4]; /-> ⊢ chg 0 / ‖y - pt (nuc 0)‖ + (chg 1 / ‖y - pt (nuc 1)‖ + (chg 2 / ‖y - pt (nuc 2)‖ + chg 3 / ‖y - pt (nuc 3)‖)) = chg 0 * ‖y - pt (nuc 0)‖⁻¹ + chg 1 * ‖y - pt (nuc 1)‖⁻¹ + chg 2 * ‖y - pt (nuc 2)‖⁻¹ + chg 3 * ‖y - pt (nuc 3)‖⁻¹ -/ ring
theorem vn_w : Weight vn := by unfold vn; fun_prop
section
open QM.Fock
variable {n : ℕ} {Ff : ℕ → ℕ → ℝ}
theorem fock_num (hP : Pauli up ψ) (hψ : Test ψ) (h1 : ∫ x, ψ x ^ 2 = 1) (hup : up ≤ 7) (t) : (fock hP hψ.rapid h1).Num t (spinCount 7 up t) (fock hP hψ.rapid h1).Φ := by
  · change number t _ (embed up ψ) = _ • embed up ψ
    --> ⊢ (number t fun x => 1) (embed up ψ) = ↑(spinCount 7 up t) • embed up ψ
    simp [number_embed t hψ.rapid measurable_const fun _ => le_refl |(1:ℝ)|, card_spin hup, embed_smul hψ.rapid]
theorem fock_star (hP : Pauli up ψ) (hψ : Test ψ) (h1 : ∫ x, ψ x ^ 2 = 1) : Star (fock hP hψ.rapid h1).rho (∑ i, ∑ j ∈ Iio i, ∫ x, 1 / ‖x i - x j‖ * ψ x ^ 2) := by
  intro I F G
  --> I : Finset (ℕ × ℕ);  F G : ℕ × ℕ → PP
  --> ⊢ 2 * ∑ a ∈ I, ((fock hP ⋯ h1).rho (F a)) (G a) - ∑ a ∈ I, ∑ b ∈ I, (RR (F a)) (F b) * ((fock hP ⋯ h1).rho (G a)) (G b) ≤ 2 * ∑ i, …
  · have := sum_le_sum fun i (_ : i ∈ univ) => sum_le_sum fun j (hj : j ∈ Iio i) =>
      add_le_add (star₂ hψ (mem_Iio.1 hj).ne' I F G) (star₂ hψ (mem_Iio.1 hj).ne I F G)
    --> this : ∑ i, ∑ i_1 < i, (2 * ∑ a ∈ I, rdm₂ ψ i i_1 (ev (F a)) (ev (G a)) - ∑ a ∈ I, ∑ b ∈ I, (RR (F a)) (F b) * rdm₂ ψ i i_1 (ev (G a)) (ev (G b)) + (2 * ∑ a ∈ I, rdm₂ ψ i_1 i (ev (F a)) (ev (G a)) - ∑ a ∈ I, ∑ b ∈ I, (RR (F a)) (F b) * rdm₂ ψ i_1 i (ev (G a)) (ev (G b)))) ≤ ∑ i, ∑ i_1 < i, ((∫ (x : Config 7), 1 / ‖x i - x i_1‖ * ψ x ^ 2) + ∫ (x : Config 7), 1 / ‖x i_1 - x i‖ * ψ x ^ 2)
    refine le_of_eq_of_le ?_ (this.trans_eq ?_)
    --> ⊢ … = ∑ i, ∑ i_1 < i, (2 * ∑ a ∈ I, rdm₂ ψ i i_1 (ev (F a)) (ev (G a)) - ∑ a ∈ I, ∑ b ∈ I, (RR (F a)) (F b) * rdm₂ ψ i i_1 (ev (G a)) (ev (G b)) + (2 * ∑ a ∈ I, rdm₂ ψ i_1 i (ev (F a)) (ev (G a)) - ∑ a ∈ I, ∑ b ∈ I, (RR (F a)) (F b) * rdm₂ ψ i_1 i (ev (G a)) (ev (G b))))
    · simp only [rho_rdm hP hψ h1, mul_sum, sum_comm (s := I) (t := (univ : Finset (Fin 7))), sum_comm (s := I) (t := Iio (_ : Fin 7))]
      simp only [mul_add, sum_add_distrib, sum_sub_distrib]; ring
    --> ⊢ ∑ i, ∑ i_1 < i, ((∫ (x : Config 7), 1 / ‖x i - x i_1‖ * ψ x ^ 2) + ∫ (x : Config 7), 1 / ‖x i_1 - x i‖ * ψ x ^ 2) = …
    · simp only [mul_sum]
      --> ⊢ … = ∑ x, ∑ i < x, 2 * ∫ (x_1 : Config 7), 1 / ‖x_1 x - x_1 i‖ * ψ x_1 ^ 2
      exact sum_congr rfl fun i _ => sum_congr rfl fun j _ => by simp only [fun x : Config 7 => norm_sub_rev (x j) (x i)]; /-> i : Fin 7;  x✝¹ : i ∈ univ;  j : Fin 7;  x✝ : j ∈ Iio i  ⊢ (∫ (x : Config 7), 1 / ‖x i - x j‖ * ψ x ^ 2) + ∫ (x : Config 7), 1 / ‖x i - x j‖ * ψ x ^ 2 = 2 * ∫ (x : Config 7), 1 / ‖x i - x j‖ * ψ x ^ 2 -/ ring
theorem fock_ga (hP : Pauli up ψ) (hψ : Test ψ) (h1 : ∫ x, ψ x ^ 2 = 1) : ∑ s ∈ range 2, bf ((fock hP hψ.rapid h1).ga s) n n Ff z z =
      ∑ i, ∑ a ∈ range n, ∑ b ∈ range n, Ff a b * rdm₁ ψ i (z a).f (z b).f := by
    rw [sum_by_spin up]; refine sc fun s => ?_
    --> s : ℕ  ⊢ bf ((fock hP ⋯ h1).ga s) n n Ff z z = ∑ i with spin up i = s, …
    rw [sum_comm]; refine sc fun a => ?_
    --> a : ℕ
    --> ⊢ ∑ b ∈ range n, Ff a b * (((fock hP ⋯ h1).ga s) (z a)) (z b) = ∑ x with spin up x = s, ∑ b ∈ range n, Ff a b * rdm₁ ψ x (z a).f (z b).f
    rw [sum_comm]; refine sc fun b => ?_
    --> b : ℕ
    --> ⊢ Ff a b * (((fock hP ⋯ h1).ga s) (z a)) (z b) = ∑ x with spin up x = s, Ff a b * rdm₁ ψ x (z a).f (z b).f
    rw [← mul_sum]; /-> ⊢ Ff a b * (((fock hP ⋯ h1).ga s) (z a)) (z b) = Ff a b * ∑ i with spin up i = s, rdm₁ ψ i (z a).f (z b).f -/ exact congrArg _ (inner_destroy₁ s hP hψ.rapid (z a).tr.rapid (z b).tr.rapid)
theorem form_HB (u v : O) : form₁ vn u.f v.f = HB u v := by
  have a := u.tr; have b := v.tr
  --> a : Trial u.f;  b : Trial v.f
  rw [form_T vn_w, HB_eq, sub_eq_add_neg]; congr 1
  --> ⊢ ∫ (x : Space), vn x * (u.f x * v.f x) = -∑ A ∈ range 4, chg A * ((VA A) u) v
  simp only [VA, wf_eq]
  --> ⊢ … = -∑ A ∈ range 4, chg A * ∫ (x : Space), 1 / ‖x - pt (nuc A)‖ * (u.f x * v.f x)
  generalize u.f = u at *; generalize v.f = v at *
  --> u : Space → ℝ;  a : Trial u;  v : Space → ℝ;  b : Trial v
  --> ⊢ ∫ (x : Space), vn x * (u x * v x) = -∑ A ∈ range 4, chg A * ∫ (x : Space), 1 / ‖x - pt (nuc A)‖ * (u x * v x)
  simp only [vn, neg_mul, integral_neg, sum_mul, mul_assoc (chg _), ← integral_const_mul]
  --> ⊢ -∫ (a : Space), ∑ x ∈ range 4, chg x * (1 / ‖a - pt (nuc x)‖ * (u a * v a)) = -∑ x ∈ range 4, ∫ (a : Space), chg x * (1 / ‖a - pt (nuc x)‖ * (u a * v a))
  rw [integral_finsetSum _ fun A _ => by fun_prop]
theorem fock_en {N : ℕ} {ψ : Config N → ℝ} (nu : List (ℝ × Space)) (vn_eq : ∀ y, (nu.map fun n => n.1 / ‖y - n.2‖).sum = -vn y) (hψ : Test ψ) (h1 : ∫ x, ψ x ^ 2 = 1) {e : ℝ}
    (hob : ∀ u, bf BR n n Ff (fun a => S (z a) u) (fun a => S (z a) u) ≤ HB u u + e * S u u) :
    nuclearRepulsion nu - N * e + (∑ i, ∑ a ∈ range n, ∑ b ∈ range n, Ff a b * rdm₁ ψ i (z a).f (z b).f) +
      (∑ i, ∑ j ∈ Iio i, ∫ x, 1 / ‖x i - x j‖ * ψ x ^ 2) ≤ (molecule N up nu).energy ψ := by
  have ob (i) := lift₁ (t := range n) (f := fun a => (z a).f) (M := fun a b => -Ff a b) (e := -e) hψ i vn_w
    (fun a _ => (z a).tr.weight) fun u hu => by
      --> i : Fin N;  u : Space → ℝ;  hu : Test u
      --> ⊢ -e * ∫ (y : Space), u y ^ 2 ≤ form₁ vn u u + ∑ a ∈ range n, ∑ b ∈ range n, -Ff a b * ((∫ (y : Space), (z a).f y * u y) * ∫ (y : Space), (z b).f y * u y)
      have := hob (.mk u hu.trial)
      --> this : (bf BR n n Ff (fun a => (S (z a)) (O.mk u ⋯)) fun a => (S (z a)) (O.mk u ⋯)) ≤ (HB (O.mk u ⋯)) (O.mk u ⋯) + e * (S (O.mk u ⋯)) (O.mk u ⋯)
      rw [← form_HB] at this
      --> this : … ≤ form₁ vn (O.mk u ⋯).f (O.mk u ⋯).f + e * (S (O.mk u ⋯)) (O.mk u ⋯)
      simp only [bf, BR_apply, S_eq, O.mk_f, neg_mul, sum_neg_distrib, sq] at this ⊢
      --> this : ∑ x ∈ range n, ∑ x_1 ∈ range n, Ff x x_1 * ((∫ (x_2 : Space), (z x).f x_2 * u x_2) * ∫ (x : Space), (z x_1).f x * u x) ≤ form₁ vn u u + e * ∫ (x : Space), u x * u x
      --> ⊢ -(e * ∫ (y : Space), u y * u y) ≤ form₁ vn u u + -∑ x ∈ range n, ∑ x_1 ∈ range n, Ff x x_1 * ((∫ (y : Space), (z x).f y * u y) * ∫ (y : Space), (z x_1).f y * u y)
      linarith
  --> ob : ∀ (i : Fin N), -e * ∫ (x : Config N), ψ x ^ 2 ≤ ((∫ (x : Config N), gradSqOf i ψ x) / 2 + ∫ (x : Config N), vn (x i) * ψ x ^ 2) + ∑ a ∈ range n, ∑ b ∈ range n, -Ff a b * rdm₁ ψ i (z a).f (z b).f
  have := sum_le_sum fun i (_ : i ∈ univ) => ob i
  --> this : ∑ i, -e * ∫ (x : Config N), ψ x ^ 2 ≤ ∑ i, (((∫ (x : Config N), gradSqOf i ψ x) / 2 + ∫ (x : Config N), vn (x i) * ψ x ^ 2) + ∑ a ∈ range n, ∑ b ∈ range n, -Ff a b * rdm₁ ψ i (z a).f (z b).f)
  simp only [h1, neg_mul, sum_neg_distrib, sum_add_distrib, sum_const, card_univ, Fintype.card_fin, nsmul_eq_mul] at this
  --> this : -(↑N * (e * 1)) ≤ (∑ x, (∫ (x_1 : Config N), gradSqOf x ψ x_1) / 2 + ∑ x, ∫ (x_1 : Config N), vn (x_1 x) * ψ x_1 ^ 2) + -∑ x, ∑ x_1 ∈ range n, ∑ x_2 ∈ range n, Ff x_1 x_2 * rdm₁ ψ x (z x_1).f (z x_2).f
  rw [energy_eq (regular_molecule N up nu).weight hψ.trial]
  --> ⊢ … ≤ ∑ i, (∫ (x : Config N), gradSqOf i ψ x) / (2 * (molecule N up nu).mass i) + ∫ (x : Fin N → Space), (molecule N up nu).potential x * ψ x ^ 2
  have i1 (i) : Integrable fun x : Config N => vn (x i) * ψ x ^ 2 := by unfold vn; /-> ⊢ Integrable (fun x => (-∑ A ∈ range 4, chg A * (1 / ‖x i - pt (nuc A)‖)) * ψ x ^ 2) volume -/ fun_prop
  have i2 (i j) : Integrable fun x : Config N => 1 / ‖x i - x j‖ * ψ x ^ 2 := by fun_prop
  have i3 (i) := integrable_finsetSum (Iio i) fun j _ => i2 i j
  --> i3 : ∀ (i : Fin N), Integrable (fun a => ∑ i_1 < i, 1 / ‖a i - a i_1‖ * ψ a ^ 2) volume
  have i4 (i) := (i3 i).fun_add (i1 i)
  --> i4 : ∀ (i : Fin N), Integrable (fun i_1 => ∑ i_2 < i, 1 / ‖i_1 i - i_1 i_2‖ * ψ i_1 ^ 2 + vn (i_1 i) * ψ i_1 ^ 2) volume
  simp only [molecule, coulomb, vn_eq, sub_neg_eq_add, add_mul, sum_mul, mul_one]
  --> ⊢ … ≤ ∑ x, (∫ (x_1 : Config N), gradSqOf x ψ x_1) / 2 + ∫ (x : Fin N → Space), ∑ x_1, (∑ i < x_1, 1 / ‖x x_1 - x i‖ * ψ x ^ 2 + vn (x x_1) * ψ x ^ 2) + nuclearRepulsion nu * ψ x ^ 2
  rw [integral_add (integrable_finsetSum _ fun i _ => i4 i) (by fun_prop), integral_finsetSum _ fun i _ => i4 i, integral_const_mul, h1]
  --> ⊢ … ≤ … + ((∑ i, ∫ (a : Config N), ∑ i_1 < i, 1 / ‖a i - a i_1‖ * ψ a ^ 2 + vn (a i) * ψ a ^ 2) + nuclearRepulsion nu * 1)
  simp only [fun i => integral_add (i3 i) (i1 i), fun i => integral_finsetSum (Iio i) fun j _ => i2 i j, sum_add_distrib]
  --> ⊢ … ≤ … + (((∑ x, ∑ i < x, ∫ (a : Config N), 1 / ‖a x - a i‖ * ψ a ^ 2) + ∑ x, ∫ (a : Config N), vn (a x) * ψ a ^ 2) + nuclearRepulsion nu * 1)
  linarith only [this]
theorem exists_sys (h : Stu.Facts) (h' : One.Facts) (hup : up ≤ 7) (hs : (molecule 7 up nuclei).IsState ψ) :
    ∃ (H : Type) (_ : AddCommGroup H) (_ : Module ℝ H) (Y : Sys H) (V : ℝ), (∀ t, Y.Num t (spinCount 7 up t) Y.Φ) ∧ Star Y.rho V ∧
      nuclearRepulsion nuclei - 7 * 0.60835 + ∑ s ∈ range 2, bf (Y.ga s) 843 843 Numerics.Ff z z + V ≤ (molecule 7 up nuclei).energy ψ := by
  have hψ : Test ψ := ⟨hs.1, hs.2.1⟩
  have hP : Pauli up ψ := hs.2.2.1
  have h1 := hs.2.2.2
  --> h1 : ∫ (x : Fin 7 → Space), ψ x ^ 2 = 1
  refine ⟨_, _, _, fock hP hψ.rapid h1, _, fock_num hP hψ h1 hup, fock_star hP hψ h1, ?_⟩
  --> ⊢ … + ∑ s ∈ range 2, bf ((fock hP ⋯ h1).ga s) 843 843 Ff z z + ∑ i, ∑ j < i, ∫ (x : Config 7), 1 / ‖x i - x j‖ * ψ x ^ 2 ≤ (molecule 7 up nuclei).energy ψ
  rw [fock_ga hP hψ h1]
  --> ⊢ … + ∑ i, ∑ a ∈ range 843, ∑ b ∈ range 843, Ff a b * rdm₁ ψ i (z a).f (z b).f + … ≤ (molecule 7 up nuclei).energy ψ
  have := fock_en (up := up) nuclei vn_eq hψ h1 (one_body h h')
  --> this : nuclearRepulsion nuclei - ↑7 * 0.60835 + ∑ i, ∑ a ∈ range 843, ∑ b ∈ range 843, Ff a b * rdm₁ ψ i (z a).f (z b).f + ∑ i, ∑ j < i, ∫ (x : Config 7), 1 / ‖x i - x j‖ * ψ x ^ 2 ≤ (molecule 7 up nuclei).energy ψ
  rw [Nat.cast_ofNat] at this; /-> this : nuclearRepulsion nuclei - 7 * 0.60835 + … + … ≤ (molecule 7 up nuclei).energy ψ -/ exact this
end
end G
end
end

-- Module Two
def Two.Facts : Prop :=
  (∀ «s» : ℕ, «s» < (2 : ℕ) → (Numerics.psd (2339 : ℕ) fun «i» «j» : ℕ => ((Numerics.«rBB» «s» «i» «j») - (Numerics.«rSS» «s» «i» «j»)))) ∧
  (∀ «j» : ℕ, «j» < (5 : ℕ) → (Numerics.psd (Numerics.«kdn» «j») fun «r» «s» : ℕ => ((Nat.cast (if («r» = «s») then (1 : ℕ) else (0 : ℕ)) : ℝ) - (Numerics.«kRK» (max «r» «s») «j» (min «r» «s»))))) ∧
  True
section
noncomputable section
namespace G
open Finset QM Real Numerics TensorProduct
section
variable {E : Type*} [AddCommGroup E] [Module ℝ E] {B : BF E} {n m k : ℕ} {c : ℕ → ℝ} {v w : ℕ → E} {A : ℕ → ℕ → ℝ} {ix : ℕ → ℕ}
theorem sum_if (p : Prop) [Decidable p] (x : ℝ) : ∑ _o ∈ range (if p then 1 else 0), x = if p then x else 0 := by
  split <;> simp
theorem lc_scat (h : ∀ i, ix i < n) :
    lc n (fun a => ∑ i ∈ range k, ∑ _o ∈ range (if ix i = a then 1 else 0), c i) v = lc k c fun i => v (ix i) := by
  simp only [lc, sum_if, sum_smul]; rw [sum_comm]; /-> ⊢ ∑ y ∈ range k, ∑ x ∈ range n, (if ix y = x then c y else 0) • v x = ∑ x ∈ range k, c x • v (ix x) -/ exact sc fun i => by simp [h i]
theorem bf_scl (h : ∀ i, ix i < n) : bf B n m (fun a b => ∑ i ∈ range k, ∑ _o ∈ range (if ix i = a then 1 else 0), A i b) v w =
    bf B k m A (fun i => v (ix i)) w := by simp only [bf_col, lc_scat h]
theorem bf_scr (h : ∀ i, ix i < m) : bf B n m (fun a b => ∑ i ∈ range k, ∑ _o ∈ range (if ix i = b then 1 else 0), A a i) v w =
    bf B n k A v (fun i => w (ix i)) := by simp only [bf_row, lc_scat h]
theorem mxmn {f g : ℕ → ℕ → ℝ} (h : ∀ i j, j ≤ i → f i j = g i j) (s : ∀ i j, g i j = g j i) (i j : ℕ) :
    f (max i j) (min i j) = g i j := by
  rcases le_total i j with e | e
  · rw [max_eq_right e, min_eq_left e, h _ _ e, s]
  · rw [max_eq_left e, min_eq_right e, h _ _ e]
theorem lc_tl {v : ℕ → O} {y : O} : lc n c (fun a => (v a ⊗ₜ y : PP)) = lc n c v ⊗ₜ y := by
  simp only [lc, sum_tmul, smul_tmul']
theorem lc_tr {v : ℕ → O} {y : O} : lc n c (fun a => (y ⊗ₜ v a : PP)) = y ⊗ₜ lc n c v := by
  simp only [lc, tmul_sum, tmul_smul]
end
def v (p : ℕ) : O := lc 64 (Cv p) z
def uo (j : ℕ) : O := lc 8 (cu j) fun k => z (843 + k)
def vv (P : ℕ) : PP := v (P / 30) ⊗ₜ v (P % 30)
def ff (I : ℕ) : PP := vv (fpp I)
def gg (I : ℕ) : PP := lc (gl I) (gco I) fun t => z (gta I t) ⊗ₜ z (gtb I t)
def XX (i : ℕ) : PP := if i < 483 then (if i < 465 then ff i else gg (i - 465)) else uo ((i - 483) / 464) ⊗ₜ z ((i - 483) % 464)
def RE (e : ℕ) : BF PP := if e = 0 then RR else RR.compl₂ sw
theorem RE_symm (e F G) : RE e F G = RE e G F := by
  unfold RE; split
  --> h✝ : e = 0  ⊢ (RR F) G = (RR G) F
  · exact posRR.symm _ _
  --> h✝ : ¬e = 0  ⊢ ((LinearMap.compl₂ RR sw) F) G = ((LinearMap.compl₂ RR sw) G) F
  · simp only [LinearMap.compl₂_apply]; /-> ⊢ (RR F) (sw G) = (RR G) (sw F) -/ rw [← RR_sw, sw_sw, posRR.symm]
theorem r12e_eq (e a b c d) : r12e e a b c d = RE e (z a ⊗ₜ z b) (z c ⊗ₜ z d) := by
  unfold r12e RE; /-> ⊢ (if e = 0 then r12 a b c d else r12 a b d c) = ((if e = 0 then RR else LinearMap.compl₂ RR sw) (z a ⊗ₜ[ℝ] z b)) (z c ⊗ₜ[ℝ] z d) -/ split <;> exact r12_RR ..
theorem RR_1 (a b c d : O) : RR (a ⊗ₜ b) (c ⊗ₜ d) = RR (c ⊗ₜ b) (a ⊗ₜ d) := by
  simp only [RR_eq, ev_t]; congr 1; ext; /-> x✝ : Config 2  ⊢ ‖x✝ 0 - x✝ 1‖ * (a.f (x✝ 0) * b.f (x✝ 1) * (c.f (x✝ 0) * d.f (x✝ 1))) = ‖x✝ 0 - x✝ 1‖ * (c.f (x✝ 0) * b.f (x✝ 1) * (a.f (x✝ 0) * d.f (x✝ 1))) -/ ring
theorem RR_2 (a b c d : O) : RR (a ⊗ₜ b) (c ⊗ₜ d) = RR (a ⊗ₜ d) (c ⊗ₜ b) := by rw [RR_1, posRR.symm]
theorem RR_3 (a b c d : O) : RR (a ⊗ₜ b) (c ⊗ₜ d) = RR (b ⊗ₜ a) (d ⊗ₜ c) := (RR_sw _ _).symm
attribute [local irreducible] RR
theorem vv1_eq (a b c d) : vv1 (max a c) (max b d) (min a c) (min b d) = RR (z a ⊗ₜ z b) (z c ⊗ₜ z d) := by
  refine mxmn (f := fun a c => vv1 a (max b d) c (min b d)) (g := fun a c => RR (z a ⊗ₜ z b) (z c ⊗ₜ z d)) (fun a c h => ?_) (fun _ _ => RR_1 ..) a c
  --> h : c ≤ a  ⊢ vv1 a (max b d) c (min b d) = (RR (z a ⊗ₜ[ℝ] z b)) (z c ⊗ₜ[ℝ] z d)
  refine mxmn (f := fun b d => vv1 a b c d) (g := fun b d => RR (z a ⊗ₜ z b) (z c ⊗ₜ z d)) (fun b d k => ?_) (fun _ _ => RR_2 ..) b d
  --> k : d ≤ b  ⊢ vv1 a b c d = (RR (z a ⊗ₜ[ℝ] z b)) (z c ⊗ₜ[ℝ] z d)
  simp only [vv1, vv0]; split
  --> h✝ : b ≤ a
  --> ⊢ (if c ≤ a ∧ d ≤ b ∧ b ≤ a then r12 a b c d else 0) = (RR (z a ⊗ₜ[ℝ] z b)) (z c ⊗ₜ[ℝ] z d)
  · rw [if_pos (by omega), r12_RR]
  --> h✝ : ¬b ≤ a
  --> ⊢ (if d ≤ b ∧ c ≤ a ∧ a ≤ b then r12 b a d c else 0) = (RR (z a ⊗ₜ[ℝ] z b)) (z c ⊗ₜ[ℝ] z d)
  · rw [if_pos (by omega), r12_RR, RR_3]
theorem hv2_eq (p q) {c d} (h : d ≤ c) : hv2 p q c d = RR (v p ⊗ₜ v q) (z c ⊗ₜ z d) := by
  simp only [hv2, hv1, if_pos h, vv1_eq, lc_l, lc_tl, lc_tr]; /-> ⊢ (RR (lc 64 (Cv p) z ⊗ₜ[ℝ] lc 64 (Cv q) z)) (z c ⊗ₜ[ℝ] z d) = (RR (v p ⊗ₜ[ℝ] v q)) (z c ⊗ₜ[ℝ] z d) -/ rfl
theorem rzz_eq (i c d) : rzz i c d = RR (XX i) (z c ⊗ₜ z d) := by
  unfold rzz XX; split_ifs with a b h
  --> a : i < 483;  b : i < 465;  h : d ≤ c
  --> ⊢ hv2 (fpp i / 30) (fpp i % 30) c d = (RR (ff i)) (z c ⊗ₜ[ℝ] z d)
  · exact hv2_eq _ _ h
  --> a : i < 483;  b : i < 465;  h : ¬d ≤ c
  --> ⊢ hv2 (fpp i % 30) (fpp i / 30) d c = (RR (ff i)) (z c ⊗ₜ[ℝ] z d)
  · rw [hv2_eq _ _ (by omega), RR_3]; /-> ⊢ (RR (v (fpp i / 30) ⊗ₜ[ℝ] v (fpp i % 30))) (z c ⊗ₜ[ℝ] z d) = (RR (ff i)) (z c ⊗ₜ[ℝ] z d) -/ rfl
  --> a : i < 483;  b : ¬i < 465  ⊢ gvz c d (i - 465) = (RR (gg (i - 465))) (z c ⊗ₜ[ℝ] z d)
  · simp only [gvz, r12_RR, lc_l]; /-> ⊢ (RR (lc (gl (i - 465)) (gco (i - 465)) fun i_1 => z (gta (i - 465) i_1) ⊗ₜ[ℝ] z (gtb (i - 465) i_1))) (z c ⊗ₜ[ℝ] z d) = (RR (gg (i - 465))) (z c ⊗ₜ[ℝ] z d) -/ rfl
  --> a : ¬i < 483
  --> ⊢ ∑ k ∈ range 8, cu ((i - 483) / 464) k * uvz ((i - 483) % 464) c d k = (RR (uo ((i - 483) / 464) ⊗ₜ[ℝ] z ((i - 483) % 464))) (z c ⊗ₜ[ℝ] z d)
  · simp only [uvz, r12_RR, lc_l, lc_tl]; /-> ⊢ (RR ((lc 8 (cu ((i - 483) / 464)) fun a => z (843 + a)) ⊗ₜ[ℝ] z ((i - 483) % 464))) (z c ⊗ₜ[ℝ] z d) = … -/ rfl
theorem rvv_eq (i p q) : rvv i p q = RR (XX i) (v p ⊗ₜ v q) := by
  simp only [rvv, rzv, rzz_eq, lc_r, lc_tl, lc_tr]; /-> ⊢ (RR (XX i)) (lc 64 (Cv p) z ⊗ₜ[ℝ] lc 64 (Cv q) z) = (RR (XX i)) (v p ⊗ₜ[ℝ] v q) -/ rfl
theorem rzg_eq (e a b J) : rzg e a b J = RE e (z a ⊗ₜ z b) (gg J) := by
  simp only [rzg, r12e_eq, lc_r]; /-> ⊢ ((RE e) (z a ⊗ₜ[ℝ] z b)) (lc (gl J) (gco J) fun i => z (gta J i) ⊗ₜ[ℝ] z (gtb J i)) = ((RE e) (z a ⊗ₜ[ℝ] z b)) (gg J) -/ rfl
theorem uu3_eq (e j m) {a b} (h : b ≤ a) : uu3 e j a m b = RE e (uo j ⊗ₜ z a) (uo m ⊗ₜ z b) := by
  have k (k l) : uu1 a b e k l = RE e (z (843 + k) ⊗ₜ z a) (z (843 + l) ⊗ₜ z b) := by
    simp only [uu1, uu0]; split
    --> h✝ : e ≠ 0 ∨ l ≤ k  ⊢ (if b ≤ a ∧ (e ≠ 0 ∨ l ≤ k) then r12e e (843 + k) a (843 + l) b else 0) = …
    · rw [if_pos (by omega), r12e_eq]
    --> h✝ : ¬(e ≠ 0 ∨ l ≤ k)  ⊢ (if b ≤ a ∧ (e ≠ 0 ∨ k ≤ l) then r12e e (843 + l) a (843 + k) b else 0) = …
    · rw [if_pos (by omega), r12e_eq, RE, if_pos (by omega), RR_1]
  simp only [uu3, uu2, if_pos h, k, lc_l, lc_r, lc_tl]; /-> ⊢ ((RE e) ((lc 8 (cu j) fun a => z (843 + a)) ⊗ₜ[ℝ] z a)) ((lc 8 (cu m) fun a => z (843 + a)) ⊗ₜ[ℝ] z b) = … -/ rfl
theorem rEE_eq (e i j) : rEE e (max i j) (min i j) = RE e (XX i) (XX j) := by
  refine mxmn (f := rEE e) (g := fun i j => RE e (XX i) (XX j)) (fun i j h => ?_) (fun _ _ => RE_symm ..) i j
  --> h : j ≤ i  ⊢ rEE e i j = ((RE e) (XX i)) (XX j)
  rw [rEE, XX.eq_1 j]; split_ifs with a b c d
  --> a : j < 483;  b : j < 465;  c : e = 0  ⊢ rvv i (fpp j / 30) (fpp j % 30) = ((RE e) (XX i)) (ff j)
  · rw [rvv_eq, RE, if_pos c]; /-> ⊢ (RR (XX i)) (v (fpp j / 30) ⊗ₜ[ℝ] v (fpp j % 30)) = (RR (XX i)) (ff j) -/ rfl
  --> a : j < 483;  b : j < 465;  c : ¬e = 0  ⊢ rvv i (fpp j % 30) (fpp j / 30) = ((RE e) (XX i)) (ff j)
  · rw [rvv_eq, RE, if_neg c]; /-> ⊢ (RR (XX i)) (v (fpp j % 30) ⊗ₜ[ℝ] v (fpp j / 30)) = ((LinearMap.compl₂ RR sw) (XX i)) (ff j) -/ rfl
  --> a : j < 483;  b : ¬j < 465;  d : i < 483
  --> ⊢ rgg (i - 465) (j - 465) e = ((RE e) (XX i)) (gg (j - 465))
  · rw [rgg, if_pos (by omega), XX, if_pos d, if_neg (by omega)]; simp only [rzg_eq, lc_l]; /-> ⊢ ((RE e) (lc (gl (i - 465)) (gco (i - 465)) fun i_1 => z (gta (i - 465) i_1) ⊗ₜ[ℝ] z (gtb (i - 465) i_1))) (gg (j - 465)) = ((RE e) (gg (i - 465))) (gg (j - 465)) -/ rfl
  --> a : j < 483;  b : ¬j < 465;  d : ¬i < 483
  --> ⊢ ∑ k ∈ range 8, cu ((i - 483) / 464) k * rug ((i - 483) % 464) k (j - 465) e = ((RE e) (XX i)) (gg (j - 465))
  · rw [XX, if_neg d]; simp only [rug, rzg_eq, lc_l, lc_tl]; /-> ⊢ ((RE e) ((lc 8 (cu ((i - 483) / 464)) fun a => z (843 + a)) ⊗ₜ[ℝ] z ((i - 483) % 464))) (gg (j - 465)) = ((RE e) (uo ((i - 483) / 464) ⊗ₜ[ℝ] z ((i - 483) % 464))) (gg (j - 465)) -/ rfl
  --> a : ¬j < 483
  --> ⊢ ruu e ((i - 483) / 464) ((i - 483) % 464) ((j - 483) / 464) ((j - 483) % 464) = ((RE e) (XX i)) (uo ((j - 483) / 464) ⊗ₜ[ℝ] z ((j - 483) % 464))
  · rw [XX, if_neg (by omega), ruu]; split
    --> h✝ : (j - 483) % 464 ≤ (i - 483) % 464
    --> ⊢ uu3 e ((i - 483) / 464) ((i - 483) % 464) ((j - 483) / 464) ((j - 483) % 464) = ((RE e) (uo ((i - 483) / 464) ⊗ₜ[ℝ] z ((i - 483) % 464))) …
    · exact uu3_eq _ _ _ ‹_›
    --> h✝ : ¬(j - 483) % 464 ≤ (i - 483) % 464
    --> ⊢ uu3 e ((j - 483) / 464) ((j - 483) % 464) ((i - 483) / 464) ((i - 483) % 464) = ((RE e) (uo ((i - 483) / 464) ⊗ₜ[ℝ] z ((i - 483) % 464))) …
    · rw [uu3_eq _ _ _ (by omega), RE_symm]
def sB (B : BF PP) (s : ℕ) : BF PP := B + sgm s • B.compl₂ sw
theorem sB_eq (B s F G) : sB B s F G = B F G + sgm s * B F (sw G) := rfl
theorem rSS_eq (s i j) : rSS s i j = sB RR s (XX i) (XX j) := by rw [rSS, rEE_eq, rEE_eq]; /-> ⊢ ((RE 0) (XX i)) (XX j) + sgm s * ((RE 1) (XX i)) (XX j) = ((sB RR s) (XX i)) (XX j) -/ rfl
theorem sg0 : sgm 0 = 1 := by simp [sgm]
theorem sg1 : sgm 1 = -1 := by simp [sgm]
def kK (j r a : ℕ) : ℝ := if a < kln r then kT j r a else 0
theorem kln_le {j r} (h : r < kdn j) : kln r ≤ kdn j := by
  unfold kln; unfold kdn at *; /-> h : r < if j < 4 then 464 else 843  ⊢ max (r + 1) 64 ≤ if j < 4 then 464 else 843 -/ split_ifs at * <;> omega
theorem kdn_le (j) : kdn j ≤ 843 := by unfold kdn; /-> ⊢ (if j < 4 then 464 else 843) ≤ 843 -/ split <;> omega
def xi (j r : ℕ) : O := lc (kln r) (kT j r) z
theorem kD_eq (j) : kD j = fun a b => ∑ r ∈ range (kdn j), kK j r a * kK j r b := by
  ext a b
  --> a b : ℕ  ⊢ kD j a b = ∑ r ∈ range (kdn j), kK j r a * kK j r b
  refine mxmn (f := fun a b => kD0 a j b) (g := fun a b => ∑ r ∈ range (kdn j), kK j r a * kK j r b) (fun a b h => ?_) (fun _ _ => sc fun _ => mul_comm _ _) a b
  --> h : b ≤ a  ⊢ kD0 a j b = ∑ r ∈ range (kdn j), kK j r a * kK j r b
  have e (r) : klo a ≤ r ↔ a < kln r := by unfold klo kln; /-> ⊢ (if a < 64 then 0 else a) ≤ r ↔ a < max (r + 1) 64 -/ split <;> omega
  rw [kD0, if_pos h, ← sum_Ico_eq_sum_range (fun r => kT j r a * kT j r b),
    show Ico (klo a) (kdn j) = (range (kdn j)).filter (a < kln ·) by ext; simp [e, and_comm], sum_filter]
  --> ⊢ (∑ a_1 ∈ range (kdn j), if a < kln a_1 then kT j a_1 a * kT j a_1 b else 0) = …
  refine sc fun r => ?_
  --> r : ℕ  ⊢ (if a < kln r then kT j r a * kT j r b else 0) = kK j r a * kK j r b
  unfold kK; split
  --> h✝ : a < kln r  ⊢ kT j r a * kT j r b = kT j r a * if b < kln r then kT j r b else 0
  · rw [if_pos (by omega)]
  --> h✝ : ¬a < kln r  ⊢ 0 = 0 * if b < kln r then kT j r b else 0
  · simp
theorem bf_kD {E : Type*} [AddCommGroup E] [Module ℝ E] (B : BF E) (f : O →ₗ[ℝ] E) (j) :
    bf B 843 843 (kD j) (fun a => f (z a)) (fun a => f (z a)) = ∑ r ∈ range (kdn j), B (f (xi j r)) (f (xi j r)) := by
  rw [kD_eq, bf_gram]; refine sc' fun r hr => ?_
  --> r : ℕ;  hr : r < kdn j
  --> ⊢ (B (lc 843 (kK j r) fun a => f (z a))) (lc 843 (kK j r) fun a => f (z a)) = (B (f (xi j r))) (f (xi j r))
  unfold kK; /-> ⊢ (B (lc 843 (fun a => if a < kln r then kT j r a else 0) fun a => f (z a))) (lc 843 (fun a => if a < kln r then kT j r a else 0) fun a => f (z a)) = (B (f (xi j r))) (f (xi j r)) -/ rw [lc_pad ((kln_le hr).trans (kdn_le j)), xi, map_lc f]
theorem psd_eq {n} {A C : ℕ → ℕ → ℝ} (h : psd n A) (e : ∀ i < n, ∀ j < n, A i j = C i j) : psd n C := fun x =>
  (h x).trans_eq (sc' fun i hi => sc' fun j hj => by rw [e i hi j hj])
theorem kRK_psd (h : Two.Facts) {j} (hj : j < 5) : psd (kdn j) fun r s => (if r = s then 1 else 0) -
    ∑ a ∈ range (kdn j), kK j r a * ∑ b ∈ range (kdn j), rTT j a b * kK j s b := by
  have sy (a b) : rTT j a b = rTT j b a := by rw [rTT, rTT, max_comm, min_comm, mS_eq, mS_eq, posS.symm]
  have k (r s) (h : s ≤ r) (hr : r < kdn j) : kRK r j s = ∑ a ∈ range (kdn j), kK j s a * ∑ b ∈ range (kdn j), rTT j a b * kK j r b := by
    simp only [kK, ite_mul, mul_ite, zero_mul, mul_zero, sum_pad (kln_le hr), sum_pad (kln_le (h.trans_lt hr))]
    --> ⊢ kRK r j s = ∑ i ∈ range (kln s), kT j s i * ∑ i_1 ∈ range (kln r), rTT j i i_1 * kT j r i_1
    rw [kRK, if_pos ⟨hr, h⟩]; refine sc' fun a ha => ?_
    --> a : ℕ;  ha : a < kln s  ⊢ kT j s a * kR r j a = kT j s a * ∑ i ∈ range (kln r), rTT j a i * kT j r i
    rw [kR, if_pos ⟨hr, by unfold kln at *; omega⟩]; /-> ⊢ kT j s a * ∑ a_1 ∈ range (kln r), kT j r a_1 * rTT j a a_1 = … -/ simp only [mul_comm]
  refine psd_eq (h.2.1 j hj) fun r hr s hs => ?_
  --> r : ℕ;  hr : r < kdn j;  s : ℕ;  hs : s < kdn j
  --> ⊢ ↑(if r = s then 1 else 0) - kRK (max r s) j (min r s) = …
  congr 1
  --> ⊢ ↑(if r = s then 1 else 0) = if r = s then 1 else 0
  try (split <;> simp)
  --> ⊢ kRK (max r s) j (min r s) = ∑ a ∈ range (kdn j), kK j r a * ∑ b ∈ range (kdn j), rTT j a b * kK j s b
  rcases le_total r s with e | e
  --> e : r ≤ s
  · rw [max_eq_right e, min_eq_left e, k _ _ e hs]
  --> e : s ≤ r
  · rw [max_eq_left e, min_eq_right e, k _ _ e hr]; simp only [mul_sum]; rw [sum_comm]
    --> ⊢ ∑ y ∈ range (kdn j), ∑ x ∈ range (kdn j), kK j s x * (rTT j x y * kK j r y) = ∑ x ∈ range (kdn j), ∑ i ∈ range (kdn j), kK j r x * (rTT j x i * kK j s i)
    exact sc fun a => sc fun b => by rw [sy]; /-> a b : ℕ  ⊢ kK j s b * (rTT j a b * kK j r a) = kK j r a * (rTT j a b * kK j s b) -/ ring
theorem xi_gram (h : Two.Facts) : psd 843 fun r s => (if r = s then 1 else 0) - S (xi 4 r) (xi 4 s) := by
  refine psd_eq (kRK_psd h (j := 4) (by decide)) fun r hr s hs => ?_
  --> r : ℕ;  hr : r < 843;  s : ℕ;  hs : s < 843
  --> ⊢ (if r = s then 1 else 0) - ∑ a ∈ range (kdn 4), kK 4 r a * ∑ b ∈ range (kdn 4), rTT 4 a b * kK 4 s b = …
  simp only [rTT, lt_irrefl, if_false, mS_eq, mul_comm (S _ _), lc_r, lc_l]
  --> ⊢ (if r = s then 1 else 0) - (S (lc (kdn 4) (kK 4 r) z)) (lc (kdn 4) (kK 4 s) z) = …
  unfold kK; rw [lc_pad (kln_le hr), lc_pad (kln_le hs)]; /-> ⊢ (if r = s then 1 else 0) - (S (lc (kln r) (kT 4 r) z)) (lc (kln s) (kT 4 s) z) = … -/ rfl
theorem vv_swp {P} (h : P < 900) : vv (swp P) = sw (vv P) := by
  rw [vv, vv, sw_t, show swp P / 30 = P % 30 by unfold swp; omega, show swp P % 30 = P / 30 by unfold swp; /-> ⊢ (P % 30 * 30 + P / 30) % 30 = P / 30 -/ omega]
theorem fpp_lt (I) : fpp I < 900 := Nat.mod_lt _ (by decide)
theorem fpe_lt (e I) : fpe e I < 900 := by have := fpp_lt I; unfold fpe swp; /-> this : fpp I < 900  ⊢ (if e = 0 then fpp I else fpp I % 30 * 30 + fpp I / 30) < 900 -/ split <;> omega
theorem fpe0 (I) : vv (fpe 0 I) = ff I := rfl
theorem fpe1 (I) : vv (fpe 1 I) = sw (ff I) := vv_swp (fpp_lt I)
variable {H : Type} [AddCommGroup H] [Module ℝ H] (Y : Sys H) {V : ℝ}
theorem pos_sB (s) : Pos (sB Y.rho s) := by
  have e (F G) : Y.rho (sw F) G = Y.rho F (sw G) := by rw [← Y.rho_sw, sw_sw]
  refine ⟨fun F G => ?_, fun F => ?_⟩
  --> F G : PP  ⊢ ((sB Y.rho s) F) G = ((sB Y.rho s) G) F
  · rw [sB_eq, sB_eq, ← e, Y.pos_rho.symm F, Y.pos_rho.symm (sw F)]
  --> F : PP  ⊢ 0 ≤ ((sB Y.rho s) F) F
  have := Y.pos_rho.nn (F + sgm s • sw F)
  --> this : 0 ≤ (Y.rho (F + sgm s • sw F)) (F + sgm s • sw F)
  simp only [map_add, map_smul, LinearMap.add_apply, LinearMap.smul_apply, smul_eq_mul, e, sw_sw, sB_eq] at this ⊢
  --> this : 0 ≤ (Y.rho F) F + sgm s * (Y.rho F) (sw F) + sgm s * ((Y.rho F) (sw F) + sgm s * (Y.rho F) F)
  --> ⊢ 0 ≤ (Y.rho F) F + sgm s * (Y.rho F) (sw F)
  unfold sgm at *; /-> this : 0 ≤ (Y.rho F) F + (if s = 0 then 1 else -1) * (Y.rho F) (sw F) + (if s = 0 then 1 else -1) * ((Y.rho F) (sw F) + (if s = 0 then 1 else -1) * (Y.rho F) F)  ⊢ 0 ≤ (Y.rho F) F + (if s = 0 then 1 else -1) * (Y.rho F) (sw F) -/ split_ifs at * <;> linarith
theorem star_s (h : Star Y.rho V) (n) (F : ℕ → PP) (G : ℕ → ℕ → PP) :
    ∑ s ∈ range 2, (2 * ∑ i ∈ range n, sB Y.rho s (F i) (G s i) -
      bf (sB Y.rho s) n n (fun i j => sB RR s (F i) (F j)) (G s) (G s)) ≤ 2 * V := by
  have e (F G) : Y.rho (sw F) G = Y.rho F (sw G) := by rw [← Y.rho_sw, sw_sw]
  have e' (F G) : RR (sw F) G = RR F (sw G) := by rw [← RR_sw, sw_sw]
  refine le_of_eq_of_le ?_ (h (range n ×ˢ range 2) (fun a => F a.1 + sgm a.2 • sw (F a.1))
    fun a => (1 / 2 : ℝ) • (G a.2 a.1 + sgm a.2 • sw (G a.2 a.1)))
  --> ⊢ … = 2 * ∑ a ∈ range n ×ˢ range 2, (Y.rho (F a.1 + sgm a.2 • sw (F a.1))) ((1 / 2) • (G a.2 a.1 + sgm a.2 • sw (G a.2 a.1))) - ∑ a ∈ range n ×ˢ range 2, ∑ b ∈ range n ×ˢ range 2, (RR (F a.1 + sgm a.2 • sw (F a.1))) (F b.1 + sgm b.2 • sw (F b.1)) * (Y.rho ((1 / 2) • (G a.2 a.1 + sgm a.2 • sw (G a.2 a.1)))) ((1 / 2) • (G b.2 b.1 + sgm b.2 • sw (G b.2 b.1)))
  rw [sum_sub_distrib, ← mul_sum]
  --> ⊢ 2 * ∑ i ∈ range 2, ∑ i_1 ∈ range n, ((sB Y.rho i) (F i_1)) (G i i_1) - ∑ x ∈ range 2, bf (sB Y.rho x) n n (fun i j => ((sB RR x) (F i)) (F j)) (G x) (G x) = …
  simp only [sum_product, s2, bf, ← sum_add_distrib]
  simp only [map_add, map_smul, LinearMap.add_apply, LinearMap.smul_apply, smul_eq_mul, e, e', sw_sw, sB_eq, sg0, sg1]
  exact congrArg₂ _ (congrArg _ (sc fun _ => by ring)) (sc fun _ => sc fun _ => by ring)
def GU (j a : ℕ) : PP := lc 464 (fun r => kK j r a) fun r => uo j ⊗ₜ xi j r
theorem two_u (h : Two.Facts) {B : BF PP} (hB : Pos B) {j} (hj : j < 4) :
    ∑ r ∈ range 464, B (uo j ⊗ₜ xi j r) (uo j ⊗ₜ xi j r) ≤
      2 * ∑ a ∈ range 464, B (uo j ⊗ₜ z a) (GU j a) - bf B 464 464 (rTT j) (GU j) (GU j) := by
  have d : kdn j = 464 := if_pos hj
  have a := hB.psd (kRK_psd h (j := j) (by omega)) fun r => uo j ⊗ₜ xi j r
  --> a : 0 ≤ bf B (kdn j) (kdn j) (fun r s => (if r = s then 1 else 0) - ∑ a ∈ range (kdn j), kK j r a * ∑ b ∈ range (kdn j), rTT j a b * kK j s b) (fun r => uo j ⊗ₜ[ℝ] xi j r) fun r => uo j ⊗ₜ[ℝ] xi j r
  rw [d, bf_sub, bf_one, bf_l (C := fun a r => kK j r a), bf_r (C := fun a r => kK j r a)] at a
  --> a : 0 ≤ ∑ a ∈ range 464, (B (uo j ⊗ₜ[ℝ] xi j a)) (uo j ⊗ₜ[ℝ] xi j a) - bf B 464 464 (rTT j) (fun r => lc 464 (fun r_1 => kK j r_1 r) fun r => uo j ⊗ₜ[ℝ] xi j r) fun r => lc 464 (fun r_1 => kK j r_1 r) fun r => uo j ⊗ₜ[ℝ] xi j r
  have e : ∑ a ∈ range 464, B (uo j ⊗ₜ z a) (GU j a) = ∑ r ∈ range 464, B (uo j ⊗ₜ xi j r) (uo j ⊗ₜ xi j r) := by
    unfold GU
    --> ⊢ ∑ a ∈ range 464, (B (uo j ⊗ₜ[ℝ] z a)) (lc 464 (fun r => kK j r a) fun r => uo j ⊗ₜ[ℝ] xi j r) = …
    rw [← bf_row (v := fun a => uo j ⊗ₜ z a), bf_col]; refine sc' fun r hr => ?_
    --> r : ℕ;  hr : r < 464
    --> ⊢ (B (lc 464 (fun a => kK j r a) fun a => uo j ⊗ₜ[ℝ] z a)) (uo j ⊗ₜ[ℝ] xi j r) = …
    unfold kK; rw [lc_pad (d ▸ kln_le (d ▸ hr)), lc_tr]; /-> ⊢ (B (uo j ⊗ₜ[ℝ] lc (kln r) (kT j r) z)) (uo j ⊗ₜ[ℝ] xi j r) = (B (uo j ⊗ₜ[ℝ] xi j r)) (uo j ⊗ₜ[ℝ] xi j r) -/ rfl
  rw [e]; unfold GU; /-> ⊢ … ≤ 2 * ∑ r ∈ range 464, (B (uo j ⊗ₜ[ℝ] xi j r)) (uo j ⊗ₜ[ℝ] xi j r) - bf B 464 464 (rTT j) (fun a => lc 464 (fun r => kK j r a) fun r => uo j ⊗ₜ[ℝ] xi j r) fun a => lc 464 (fun r => kK j r a) fun r => uo j ⊗ₜ[ℝ] xi j r -/ linarith
theorem two_s (h : Two.Facts) {B : BF PP} (hB : Pos B) {s} (hs : s < 2) : ∃ G : ℕ → PP,
    bf B 465 465 (fun I J => wWs I s J) ff ff + 2 * ∑ I ∈ range 18, B (ff I) (gg I) +
      ∑ j ∈ range 4, ∑ r ∈ range 464, B (uo j ⊗ₜ xi j r) (uo j ⊗ₜ xi j r) ≤
    2 * ∑ i ∈ range 2339, B (XX i) (G i) - bf B 2339 2339 (fun i j => sB RR s (XX i) (XX j)) G G := by
  let C (i) := lc 465 (wCE s i) ff
  let G (i) := if i < 483 then C i else GU ((i - 483) / 464) ((i - 483) % 464)
  refine ⟨G, ?_⟩
  --> ⊢ bf B 465 465 (fun I J => wWs I s J) ff ff + 2 * ∑ I ∈ range 18, (B (ff I)) (gg I) + ∑ j ∈ range 4, ∑ r ∈ range 464, (B (uo j ⊗ₜ[ℝ] xi j r)) (uo j ⊗ₜ[ℝ] xi j r) ≤ 2 * ∑ i ∈ range 2339, (B (XX i)) (G i) - bf B 2339 2339 (fun i j => ((sB RR s) (XX i)) (XX j)) G G
  have sp (f : ℕ → ℝ) (g : ℕ → ℝ) (k : ℕ → ℕ → ℝ) (h1 : ∀ i < 483, f i = g i) (h2 : ∀ i, f (483 + i) = k (i / 464) (i % 464)) :
      ∑ i ∈ range 2339, f i = ∑ i ∈ range 483, g i + ∑ j ∈ range 4, ∑ a ∈ range 464, k j a := by
    rw [← sum_range_div_mod, ← sc' h1, ← sc h2]; /-> ⊢ ∑ i ∈ range 2339, f i = ∑ i ∈ range 483, f i + ∑ i ∈ range (4 * 464), f (483 + i) -/ exact sum_range_add f 483 (4 * 464)
  have a := hB.psd (h.1 s hs) G
  --> a : 0 ≤ bf B 2339 2339 (fun i j => rBB s i j - rSS s i j) G G
  simp only [bf_sub, rSS_eq] at a
  --> a : 0 ≤ bf B 2339 2339 (rBB s) G G - bf B 2339 2339 (fun a b => ((sB RR s) (XX a)) (XX b)) G G
  have b : bf B 2339 2339 (fun i j => rBB s i j) G G = bf B 483 483 (rZZ s) C C + ∑ j ∈ range 4, bf B 464 464 (rTT j) (GU j) (GU j) := by
    unfold bf
    --> ⊢ ∑ a ∈ range 2339, ∑ b ∈ range 2339, (fun i j => rBB s i j) a b * (B (G a)) (G b) = ∑ a ∈ range 483, ∑ b ∈ range 483, rZZ s a b * (B (C a)) (C b) + ∑ j ∈ range 4, ∑ a ∈ range 464, ∑ b ∈ range 464, rTT j a b * (B (GU j a)) (GU j b)
    rw [sp _ (fun i => ∑ j ∈ range 483, rZZ s i j * B (C i) (C j))
      (fun j a => ∑ m ∈ range 4, ∑ b ∈ range 464, if j = m then rTT j a b * B (GU j a) (GU m b) else 0)]
    --> ⊢ (∑ i ∈ range 483, ∑ j ∈ range 483, rZZ s i j * (B (C i)) (C j) + ∑ j ∈ range 4, ∑ a ∈ range 464, ∑ m ∈ range 4, ∑ b ∈ range 464, if j = m then rTT j a b * (B (GU j a)) (GU m b) else 0) = …
    · exact congrArg _ (sc' fun j hj => sc fun a => by simp [hj])
    --> ⊢ ∀ i < 483, ∑ b ∈ range 2339, (fun i j => rBB s i j) i b * (B (G i)) (G b) = ∑ j ∈ range 483, rZZ s i j * (B (C i)) (C j)
    · intro i hi
      --> i : ℕ;  hi : i < 483
      rw [sp _ (fun j => rZZ s i j * B (C i) (C j)) (fun _ _ => 0) (fun j hj => by simp [rBB, G, hi, hj]) (fun j => by simp [rBB, hi])]; /-> ⊢ ∑ i_1 ∈ range 483, rZZ s i i_1 * (B (C i)) (C i_1) + ∑ j ∈ range 4, ∑ a ∈ range 464, 0 = … -/ simp
    --> ⊢ ∀ (i : ℕ), ∑ b ∈ range 2339, (fun i j => rBB s i j) (483 + i) b * (B (G (483 + i))) (G b) = ∑ m ∈ range 4, ∑ b ∈ range 464, if i / 464 = m then rTT (i / 464) (i % 464) b * (B (GU (i / 464) (i % 464))) (GU m b) else 0
    · intro i
      --> i : ℕ
      rw [sp _ (fun _ => 0) (fun m b => if i / 464 = m then rTT (i / 464) (i % 464) b * B (GU (i / 464) (i % 464)) (GU m b) else 0)
        (fun j hj => by simp [rBB, hj]) (fun j => by simp [rBB, G])]; /-> ⊢ (∑ i ∈ range 483, 0 + ∑ j ∈ range 4, ∑ a ∈ range 464, if i / 464 = j then rTT (i / 464) (i % 464) a * (B (GU (i / 464) (i % 464))) (GU j a) else 0) = … -/ simp only [sum_const_zero, zero_add]
  rw [sp _ (fun i => B (XX i) (C i)) (fun j a => B (uo j ⊗ₜ z a) (GU j a)) (fun i hi => by simp [G, hi]) (fun i => by simp [G, XX])]
  --> ⊢ … ≤ 2 * (∑ i ∈ range 483, (B (XX i)) (C i) + ∑ j ∈ range 4, ∑ a ∈ range 464, (B (uo j ⊗ₜ[ℝ] z a)) (GU j a)) - …
  have c : ∑ i ∈ range 483, B (XX i) (C i) = bf B 465 465 (dCs s) ff ff + ∑ I ∈ range 18, B (ff I) (gg I) := by
    rw [bf_row]; refine (sum_range_add _ 465 18).trans (congrArg₂ _ (sc' fun i hi => ?_) (sc' fun i hi => ?_))
    --> i : ℕ;  hi : i < 465  ⊢ (B (XX i)) (C i) = (B (ff i)) (lc 465 (dCs s i) ff)
    · simp only [XX, C, lc, wCE, if_pos hi, if_pos (show i < 483 by omega)]
    --> i : ℕ;  hi : i < 18  ⊢ (B (XX (465 + i))) (C (465 + i)) = (B (ff i)) (gg i)
    · rw [hB.symm]; /-> ⊢ (B (C (465 + i))) (XX (465 + i)) = (B (ff i)) (gg i) -/ simp [XX, C, lc, wCE, show 465 + i < 483 by omega, show i < 465 by omega]
  have d := sle fun j hj => two_u h hB (j := j) hj
  --> d : ∑ i ∈ range 4, ∑ r ∈ range 464, (B (uo i ⊗ₜ[ℝ] xi i r)) (uo i ⊗ₜ[ℝ] xi i r) ≤ ∑ i ∈ range 4, (2 * ∑ a ∈ range 464, (B (uo i ⊗ₜ[ℝ] z a)) (GU i a) - bf B 464 464 (rTT i) (GU i) (GU i))
  rw [sum_sub_distrib, ← mul_sum] at d
  --> d : … ≤ 2 * ∑ i ∈ range 4, … - ∑ x ∈ range 4, bf B 464 464 (rTT x) (GU x) (GU x)
  simp only [wWs, wRC]; rw [bf_sub, bf_mul, bf_l, bf_r]
  --> ⊢ (2 * bf B 465 465 (dCs s) ff ff - bf B 483 483 (rZZ s) (fun r => lc 465 (wCE s r) ff) fun r => lc 465 (wCE s r) ff) + … + … ≤ …
  linarith
theorem two_body (h : Two.Facts) (hV : Star Y.rho V) :
    bf Y.rho 900 900 wW0 vv vv + 2 * ∑ I ∈ range 18, Y.rho (ff I) (gg I) +
      ∑ j ∈ range 4, ∑ r ∈ range 464, Y.rho (uo j ⊗ₜ xi j r) (uo j ⊗ₜ xi j r) ≤ V := by
  obtain ⟨G0, a⟩ := two_s h (pos_sB Y 0) (s := 0) (by decide)
  --> G0 : ℕ → PP
  --> a : bf (sB Y.rho 0) 465 465 (fun I J => wWs I 0 J) ff ff + 2 * ∑ I ∈ range 18, ((sB Y.rho 0) (ff I)) (gg I) + ∑ j ∈ range 4, ∑ r ∈ range 464, ((sB Y.rho 0) (uo j ⊗ₜ[ℝ] xi j r)) (uo j ⊗ₜ[ℝ] xi j r) ≤ 2 * ∑ i ∈ range 2339, ((sB Y.rho 0) (XX i)) (G0 i) - bf (sB Y.rho 0) 2339 2339 (fun i j => ((sB RR 0) (XX i)) (XX j)) G0 G0
  obtain ⟨G1, b⟩ := two_s h (pos_sB Y 1) (s := 1) (by decide)
  --> G1 : ℕ → PP
  --> b : bf (sB Y.rho 1) 465 465 (fun I J => wWs I 1 J) ff ff + 2 * ∑ I ∈ range 18, ((sB Y.rho 1) (ff I)) (gg I) + ∑ j ∈ range 4, ∑ r ∈ range 464, ((sB Y.rho 1) (uo j ⊗ₜ[ℝ] xi j r)) (uo j ⊗ₜ[ℝ] xi j r) ≤ 2 * ∑ i ∈ range 2339, ((sB Y.rho 1) (XX i)) (G1 i) - bf (sB Y.rho 1) 2339 2339 (fun i j => ((sB RR 1) (XX i)) (XX j)) G1 G1
  have c := star_s Y hV 2339 XX fun s => if s = 0 then G0 else G1
  --> c : ∑ s ∈ range 2, (2 * ∑ i ∈ range 2339, ((sB Y.rho s) (XX i)) ((if s = 0 then G0 else G1) i) - bf (sB Y.rho s) 2339 2339 (fun i j => ((sB RR s) (XX i)) (XX j)) (if s = 0 then G0 else G1) (if s = 0 then G0 else G1)) ≤ 2 * V
  simp only [s2, if_true, one_ne_zero, if_false] at c
  --> c : 2 * ∑ x ∈ range 2339, ((sB Y.rho 0) (XX x)) (G0 x) - bf (sB Y.rho 0) 2339 2339 (fun i j => ((sB RR 0) (XX i)) (XX j)) G0 G0 + (2 * ∑ x ∈ range 2339, ((sB Y.rho 1) (XX x)) (G1 x) - bf (sB Y.rho 1) 2339 2339 (fun i j => ((sB RR 1) (XX i)) (XX j)) G1 G1) ≤ 2 * V
  have d := (add_le_add a b).trans c
  --> d : bf (sB Y.rho 0) 465 465 (fun I J => wWs I 0 J) ff ff + 2 * ∑ I ∈ range 18, ((sB Y.rho 0) (ff I)) (gg I) + ∑ j ∈ range 4, ∑ r ∈ range 464, ((sB Y.rho 0) (uo j ⊗ₜ[ℝ] xi j r)) (uo j ⊗ₜ[ℝ] xi j r) + (bf (sB Y.rho 1) 465 465 (fun I J => wWs I 1 J) ff ff + 2 * ∑ I ∈ range 18, ((sB Y.rho 1) (ff I)) (gg I) + ∑ j ∈ range 4, ∑ r ∈ range 464, ((sB Y.rho 1) (uo j ⊗ₜ[ℝ] xi j r)) (uo j ⊗ₜ[ℝ] xi j r)) ≤ 2 * V
  have e : 2 * bf Y.rho 900 900 wW0 vv vv = bf (sB Y.rho 0) 465 465 (fun I J => wWs I 0 J) ff ff +
      bf (sB Y.rho 1) 465 465 (fun I J => wWs I 1 J) ff ff := by
    unfold wW0; rw [bf_scl (fpe_lt 0)]; unfold wW1; rw [bf_add, bf_scr (fpe_lt 0), bf_scr (fpe_lt 1)]
    --> ⊢ 2 * ((bf Y.rho 465 465 (fun I J => 0.5 * (wWs I 0 J + wWs I 1 J)) (fun i => vv (fpe 0 i)) fun i => vv (fpe 0 i)) + bf Y.rho 465 465 (fun I J => 0.5 * (wWs I 0 J - wWs I 1 J)) (fun i => vv (fpe 0 i)) fun i => vv (fpe 1 i)) = …
    simp only [bf, ← sum_add_distrib, mul_sum, fpe0, fpe1, sB_eq, sg0, sg1]
    --> ⊢ ∑ x ∈ range 465, ∑ i ∈ range 465, 2 * (0.5 * (wWs x 0 i + wWs x 1 i) * (Y.rho (ff x)) (ff i) + 0.5 * (wWs x 0 i - wWs x 1 i) * (Y.rho (ff x)) (sw (ff i))) = ∑ x ∈ range 465, ∑ x_1 ∈ range 465, (wWs x 0 x_1 * ((Y.rho (ff x)) (ff x_1) + 1 * (Y.rho (ff x)) (sw (ff x_1))) + wWs x 1 x_1 * ((Y.rho (ff x)) (ff x_1) + -1 * (Y.rho (ff x)) (sw (ff x_1))))
    exact sc fun _ => sc fun _ => by ring
  simp only [sB_eq, sg0, sg1, sum_add_distrib, ← mul_sum] at d
  linarith
end G
end
end

-- Module Car
section
noncomputable section
namespace G
open Finset QM Real Numerics TensorProduct
variable {H : Type} [AddCommGroup H] [Module ℝ H] (Y : Sys H)
theorem dl_comm (s t) : dl s t = dl t s := by simp only [dl, eq_comm]
@[simp] theorem dl_self (s) : dl s s = 1 := if_pos rfl
theorem dl_ne {s t} (h : ¬s = t) : dl s t = 0 := if_neg h
theorem dl_ne' {s t} (h : ¬s = t) : dl t s = 0 := if_neg (Ne.symm h)
theorem Sys.adj' (s f x y) : Y.B x (Y.c s f y) = Y.B (Y.a s f x) y := by rw [Y.pos.symm, Y.adj, Y.pos.symm]
theorem Sys.cc (s t f g x y) : Y.B (Y.c s f x) (Y.c t g y) = dl s t * S f g * Y.B x y - Y.B (Y.a t g x) (Y.a s f y) := by
  rw [Y.adj, Y.ac, map_sub, map_smul, Y.adj']; /-> ⊢ (dl s t * (S f) g) • (Y.B x) y - … = dl s t * (S f) g * (Y.B x) y - (Y.B (((Y.a t) g) x)) (((Y.a s) f) y) -/ rfl
theorem Sys.et (s f g) : Y.B (Y.c s f Y.Φ) (Y.c s g Y.Φ) = S f g - Y.ga s f g := by
  rw [Y.cc, Y.one, Y.pos.symm]; /-> ⊢ dl s s * (S f) g * 1 - (Y.B (((Y.a s) f) Y.Φ)) (((Y.a s) g) Y.Φ) = (S f) g - ((Y.ga s) f) g -/ simp [Y.ga_eq]
theorem Sys.a_le (s f x) : Y.B (Y.a s f x) (Y.a s f x) ≤ S f f * Y.B x x := by
  have := Y.pos.nn (Y.c s f x); rw [Y.cc, dl_self] at this; /-> this : 0 ≤ 1 * (S f) f * (Y.B x) x - (Y.B (((Y.a s) f) x)) (((Y.a s) f) x) -/ linarith
theorem Sys.aa_le (s t) {f g} (hf : S f f ≤ 1) (hg : S g g ≤ 1) (x) : Y.B (Y.a t g (Y.a s f x)) (Y.a t g (Y.a s f x)) ≤ Y.B x x :=
  ((Y.a_le ..).trans (mul_le_of_le_one_left (Y.pos.nn _) hg)).trans ((Y.a_le ..).trans (mul_le_of_le_one_left (Y.pos.nn _) hf))
theorem Sys.GG (s t f g f' g') : Y.B (Y.a t g (Y.c s f Y.Φ)) (Y.a t g' (Y.c s f' Y.Φ)) =
    dl s t * (S f g * S f' g' - S f g * Y.ga s f' g' - S f' g' * Y.ga s f g) + Y.B (Y.c s f (Y.a t g Y.Φ)) (Y.c s f' (Y.a t g' Y.Φ)) := by
  simp only [Y.ac, map_sub, map_smul, LinearMap.sub_apply, LinearMap.smul_apply, smul_eq_mul, Y.one, Y.adj' _ _ Y.Φ, Y.adj _ _ _ Y.Φ,
    posS.symm g f, posS.symm g' f', Y.ga_eq, Y.pos.symm (Y.a t g Y.Φ)]
  --> ⊢ dl t s * (S f') g' * (dl t s * (S f) g * 1 - (Y.B (((Y.a s) f) Y.Φ)) (((Y.a t) g) Y.Φ)) - (dl t s * (S f) g * (Y.B (((Y.a s) f') Y.Φ)) (((Y.a t) g') Y.Φ) - …) = dl s t * ((S f) g * (S f') g' - (S f) g * (Y.B (((Y.a s) f') Y.Φ)) (((Y.a s) g') Y.Φ) - (S f') g' * (Y.B (((Y.a s) f) Y.Φ)) (((Y.a s) g) Y.Φ)) + (Y.B (((Y.c s) f) (((Y.a t) g) Y.Φ))) (((Y.c s) f') (((Y.a t) g') Y.Φ))
  by_cases h : s = t
  --> h : s = t
  · subst h; simp only [dl_self]; /-> ⊢ 1 * (S f') g' * (1 * (S f) g * 1 - …) - (1 * (S f) g * (Y.B (((Y.a s) f') Y.Φ)) (((Y.a s) g') Y.Φ) - (Y.B (((Y.c s) f) (((Y.a s) g) Y.Φ))) (((Y.c s) f') (((Y.a s) g') Y.Φ))) = 1 * ((S f) g * (S f') g' - (S f) g * (Y.B (((Y.a s) f') Y.Φ)) (((Y.a s) g') Y.Φ) - (S f') g' * (Y.B (((Y.a s) f) Y.Φ)) (((Y.a s) g) Y.Φ)) + (Y.B (((Y.c s) f) (((Y.a s) g) Y.Φ))) (((Y.c s) f') (((Y.a s) g') Y.Φ)) -/ ring
  --> h : ¬s = t
  · simp [dl_ne h, dl_ne' h]
theorem Sys.mf (s t) (u w f : O) {θ η : ℝ} (h : 0 ≤ θ ∧ θ ≤ 1 ∧ 0 < η) :
    θ * (S u u - (1 + 1 / η) * (S u u - 2 * S u w + S w w)) * Y.ga t f f +
      θ * (1 + η) * (dl s t * (S f w * S f w - 2 * (S f w * Y.ga s f w)) - Y.B (Y.a t f (Y.c s w Y.Φ)) (Y.a t f (Y.c s w Y.Φ))) ≤
      Y.B (Y.P s t (u ⊗ₜ f)) (Y.P s t (u ⊗ₜ f)) := by
  rw [Y.GG, Y.P_t, Y.aa t s, Y.ga_eq t, (Y.pos_ga s).symm w, posS.symm w f]
  --> ⊢ … * (Y.B (((Y.a t) f) Y.Φ)) (((Y.a t) f) Y.Φ) + θ * (1 + η) * (… - (dl s t * ((S f) w * (S f) w - (S f) w * ((Y.ga s) f) w - (S f) w * ((Y.ga s) f) w) + (Y.B (((Y.c s) w) (((Y.a t) f) Y.Φ))) (((Y.c s) w) (((Y.a t) f) Y.Φ)))) ≤ (Y.B (-((Y.a s) u) (((Y.a t) f) Y.Φ))) (-((Y.a s) u) (((Y.a t) f) Y.Φ))
  generalize Y.a t f Y.Φ = x
  --> x : H
  --> ⊢ … * (Y.B x) x + θ * (1 + η) * (… - (… + (Y.B (((Y.c s) w) x)) (((Y.c s) w) x))) ≤ (Y.B (-((Y.a s) u) x)) (-((Y.a s) u) x)
  have a := Y.pos.split h.2.2 (Y.c s u x) (Y.c s w x)
  --> a : (Y.B (((Y.c s) u) x)) (((Y.c s) u) x) ≤ (1 + η) * (Y.B (((Y.c s) w) x)) (((Y.c s) w) x) + (1 + 1 / η) * (Y.B (((Y.c s) u) x - ((Y.c s) w) x)) (((Y.c s) u) x - ((Y.c s) w) x)
  have b : Y.B (Y.c s u x - Y.c s w x) (Y.c s u x - Y.c s w x) ≤ (S u u - 2 * S u w + S w w) * Y.B x x := by
    have e : S (u - w) (u - w) = S u u - 2 * S u w + S w w := by simp [posS.symm w u]; /-> ⊢ (S u) u - (S u) w - ((S u) w - (S w) w) = (S u) u - 2 * (S u) w + (S w) w -/ ring
    rw [← LinearMap.sub_apply, ← map_sub, Y.cc, e, dl_self]; /-> ⊢ 1 * ((S u) u - 2 * (S u) w + (S w) w) * (Y.B x) x - (Y.B (((Y.a s) (u - w)) x)) (((Y.a s) (u - w)) x) ≤ … -/ linarith [Y.pos.nn (Y.a s (u - w) x)]
  have b := mul_le_mul_of_nonneg_left b (show 0 ≤ 1 + 1 / η by have := h.2.2; /-> this : 0 < η -/ positivity)
  --> b : (1 + 1 / η) * … ≤ (1 + 1 / η) * (((S u) u - 2 * (S u) w + (S w) w) * (Y.B x) x)
  rw [Y.cc s s u, dl_self] at a
  --> a : 1 * (S u) u * (Y.B x) x - (Y.B (((Y.a s) u) x)) (((Y.a s) u) x) ≤ …
  have a := mul_le_mul_of_nonneg_left a h.1
  --> a : θ * (1 * (S u) u * (Y.B x) x - …) ≤ θ * (… + …)
  have b := mul_le_mul_of_nonneg_left b h.1
  --> b : θ * ((1 + 1 / η) * …) ≤ θ * ((1 + 1 / η) * …)
  have c := mul_le_of_le_one_left (Y.pos.nn (Y.a s u x)) h.2.1
  --> c : θ * (Y.B (((Y.a s) u) x)) (((Y.a s) u) x) ≤ (Y.B (((Y.a s) u) x)) (((Y.a s) u) x)
  simp only [map_neg, LinearMap.neg_apply]
  --> ⊢ … ≤ - -(Y.B (((Y.a s) u) x)) (((Y.a s) u) x)
  linarith
theorem Sys.qo (s t) {f g} (hf : S f f ≤ 1) (hg : S g g ≤ 1) (ξ φ : O) {l : ℝ} (h : 0 < l) :
    2 * Y.ga s ξ (S g φ • f - (dl s t * S f φ) • g) - l * Y.ga s ξ ξ - 1 / l * (S φ φ - Y.ga t φ φ) ≤
      2 * Y.B (Y.P s t (f ⊗ₜ g)) (Y.P s t (ξ ⊗ₜ φ)) := by
  have a := Y.pos.amgm h (Y.a s ξ Y.Φ) (-Y.a t g (Y.a s f (Y.c t φ Y.Φ)))
  --> a : 2 * (Y.B (((Y.a s) ξ) Y.Φ)) (-((Y.a t) g) (((Y.a s) f) (((Y.c t) φ) Y.Φ))) ≤ l * (Y.B (((Y.a s) ξ) Y.Φ)) (((Y.a s) ξ) Y.Φ) + 1 / l * (Y.B (-((Y.a t) g) (((Y.a s) f) (((Y.c t) φ) Y.Φ)))) (-((Y.a t) g) (((Y.a s) f) (((Y.c t) φ) Y.Φ)))
  have b := mul_le_mul_of_nonneg_left (Y.aa_le s t hf hg (Y.c t φ Y.Φ)) (one_div_pos.2 h).le
  --> b : 1 / l * (Y.B (((Y.a t) g) (((Y.a s) f) (((Y.c t) φ) Y.Φ)))) (((Y.a t) g) (((Y.a s) f) (((Y.c t) φ) Y.Φ))) ≤ 1 / l * (Y.B (((Y.c t) φ) Y.Φ)) (((Y.c t) φ) Y.Φ)
  have e : Y.B (Y.a s ξ Y.Φ) (Y.a t g (Y.a s f (Y.c t φ Y.Φ))) =
      Y.B (Y.P s t (f ⊗ₜ g)) (Y.P s t (ξ ⊗ₜ φ)) - Y.ga s ξ (S g φ • f - (dl s t * S f φ) • g) := by
    rw [Y.pos.symm (Y.P _ _ _)]
    --> ⊢ … = (Y.B ((Y.P s t) (ξ ⊗ₜ[ℝ] φ))) ((Y.P s t) (f ⊗ₜ[ℝ] g)) - …
    simp only [Y.ac, map_sub, map_smul, smul_eq_mul, Y.adj', Y.P_t, Y.ga_eq, dl_self, LinearMap.sub_apply, LinearMap.smul_apply]
    --> ⊢ dl s t * (S f) φ * (Y.B (((Y.a s) ξ) Y.Φ)) (((Y.a t) g) Y.Φ) - (1 * (S g) φ * (Y.B (((Y.a s) ξ) Y.Φ)) (((Y.a s) f) Y.Φ) - (Y.B (((Y.a t) φ) (((Y.a s) ξ) Y.Φ))) (((Y.a t) g) (((Y.a s) f) Y.Φ))) = (Y.B (((Y.a t) φ) (((Y.a s) ξ) Y.Φ))) (((Y.a t) g) (((Y.a s) f) Y.Φ)) - ((S g) φ * (Y.B (((Y.a s) ξ) Y.Φ)) (((Y.a s) f) Y.Φ) - dl s t * (S f) φ * (Y.B (((Y.a s) ξ) Y.Φ)) (((Y.a s) g) Y.Φ))
    by_cases h : s = t
    --> h : s = t
    · subst h; ring
    --> h : ¬s = t
    · rw [dl_ne h]; /-> ⊢ 0 * (S f) φ * … - … = … - (… - 0 * (S f) φ * …) -/ ring
  simp only [map_neg, LinearMap.neg_apply, ← Y.ga_eq] at a
  --> a : 2 * -(Y.B (((Y.a s) ξ) Y.Φ)) (((Y.a t) g) (((Y.a s) f) (((Y.c t) φ) Y.Φ))) ≤ l * ((Y.ga s) ξ) ξ + 1 / l * - -(Y.B (((Y.a t) g) (((Y.a s) f) (((Y.c t) φ) Y.Φ)))) (((Y.a t) g) (((Y.a s) f) (((Y.c t) φ) Y.Φ)))
  rw [Y.et] at b; /-> b : … ≤ 1 / l * ((S φ) φ - ((Y.ga t) φ) φ) -/ linarith
def BG (B : BF H) (n : ℕ) (A : ℕ → ℕ → ℝ) : BF (ℕ → H) :=
  ∑ a ∈ range n, ∑ b ∈ range n, A a b • B.compl₁₂ (LinearMap.proj a) (LinearMap.proj b)
theorem BG_eq (B : BF H) (n A x y) : BG B n A x y = bf B n n A x y := by simp [BG, bf]
theorem bf_le {E : Type*} [AddCommGroup E] [Module ℝ E] {B C : BF E} (hB : Pos B) (hC : ∀ x y, C x y = C y x) (h : ∀ x, B x x ≤ C x x)
    {n A} (hA : psd n A) (v) : bf B n n A v v ≤ bf C n n A v v := by
  have := Pos.psd (B := C - B) ⟨fun x y => by simp [hB.symm x y, hC x y], fun x => by simpa using h x⟩ hA v
  --> this : 0 ≤ bf (C - B) n n A v v
  simpa [bf, mul_sub] using this
theorem Pos.comp {E : Type*} [AddCommGroup E] [Module ℝ E] {B : BF H} (h : Pos B) (f : E →ₗ[ℝ] H) : Pos (B.compl₁₂ f f) :=
  ⟨fun _ _ => h.symm _ _, fun _ => h.nn _⟩
theorem Sys.t2 {ι : Type} (I : Finset ι) (t : ι → ℕ) (e : ι → ℕ → O) (χ : ι → H) (w : ι → ℝ) (hw : ∀ i ∈ I, 0 < w i)
    (hχ : ∀ i t f, Y.B (Y.a t f (χ i)) (Y.a t f (χ i)) ≤ Y.ga t f f) {n A} (hA : psd n A) (sA : ∀ a b, A a b = A b a) :
    bf Y.B n n A (fun a => ∑ i ∈ I, Y.c (t i) (e i a) (χ i)) (fun a => ∑ i ∈ I, Y.c (t i) (e i a) (χ i)) ≤
      ∑ i ∈ I, ∑ j ∈ I, dl (t i) (t j) * bf S n n A (e i) (e j) * Y.B (χ i) (χ j) +
      (∑ i ∈ I, w i) * ∑ i ∈ I, bf (Y.ga (t i)) n n A (e i) (e i) / w i := by
  have p : Pos (BG Y.B n A) := ⟨fun x y => by rw [BG_eq, BG_eq, ← Y.pos.tr]; congr 1; ext; apply sA, fun x => by rw [BG_eq]; /-> x : ℕ → H  ⊢ 0 ≤ bf Y.B n n A x x -/ exact Y.pos.psd hA x⟩
  let m (i) := bf (Y.ga (t i)) n n A (e i) (e i)
  let X (i j) (a : ℕ) := Y.a (t j) (e j a) (χ i)
  have l (i j) : BG Y.B n A (X i j) (X i j) ≤ m j := by
    rw [BG_eq]; /-> ⊢ bf Y.B n n A (X i j) (X i j) ≤ m j -/ exact bf_le (Y.pos.comp ((Y.a (t j)).flip (χ i))) (Y.pos_ga _).symm (hχ i _) hA (e j)
  have k : ∀ i ∈ I, ∀ j ∈ I, BG Y.B n A (fun a => Y.c (t i) (e i a) (χ i)) (fun a => Y.c (t j) (e j a) (χ j)) ≤
      dl (t i) (t j) * bf S n n A (e i) (e j) * Y.B (χ i) (χ j) + (w i * (m j / w j) + m i / w i * w j) / 2 := by
    intro i hi j hj
    --> i : ι;  hi : i ∈ I;  j : ι;  hj : j ∈ I
    have r := div_pos (hw i hi) (hw j hj)
    --> r : 0 < w i / w j
    have a := p.amgm r (X i j) (-X j i)
    --> a : 2 * ((BG Y.B n A) (X i j)) (-X j i) ≤ w i / w j * ((BG Y.B n A) (X i j)) (X i j) + 1 / (w i / w j) * ((BG Y.B n A) (-X j i)) (-X j i)
    have b := mul_le_mul_of_nonneg_left (l i j) r.le
    --> b : w i / w j * ((BG Y.B n A) (X i j)) (X i j) ≤ w i / w j * m j
    have c := mul_le_mul_of_nonneg_left (l j i) (one_div_pos.2 r).le
    --> c : 1 / (w i / w j) * ((BG Y.B n A) (X j i)) (X j i) ≤ 1 / (w i / w j) * m i
    have q : BG Y.B n A (fun a => Y.c (t i) (e i a) (χ i)) (fun a => Y.c (t j) (e j a) (χ j)) =
        dl (t i) (t j) * bf S n n A (e i) (e j) * Y.B (χ i) (χ j) - BG Y.B n A (X i j) (X j i) := by
      simp only [BG_eq, bf, Y.cc, mul_sub, sum_sub_distrib, mul_sum, sum_mul]; congr 1
      --> ⊢ ∑ x ∈ range n, ∑ x_1 ∈ range n, A x x_1 * (dl (t i) (t j) * (S (e i x)) (e j x_1) * (Y.B (χ i)) (χ j)) = ∑ x ∈ range n, ∑ i_1 ∈ range n, dl (t i) (t j) * (A x i_1 * (S (e i x)) (e j i_1)) * (Y.B (χ i)) (χ j)
      · exact sc fun _ => sc fun _ => by ring
      --> ⊢ ∑ x ∈ range n, ∑ x_1 ∈ range n, A x x_1 * (Y.B (((Y.a (t j)) (e j x_1)) (χ i))) (((Y.a (t i)) (e i x)) (χ j)) = ∑ a ∈ range n, ∑ b ∈ range n, A a b * (Y.B (X i j a)) (X j i b)
      · rw [sum_comm]; /-> ⊢ ∑ y ∈ range n, ∑ x ∈ range n, A x y * (Y.B (((Y.a (t j)) (e j y)) (χ i))) (((Y.a (t i)) (e i x)) (χ j)) = … -/ exact sc fun _ => sc fun _ => by rw [sA]
    simp only [map_neg, LinearMap.neg_apply, one_div_div] at a c
    --> a : 2 * -((BG Y.B n A) (X i j)) (X j i) ≤ … + w j / w i * - -((BG Y.B n A) (X j i)) (X j i)
    --> c : w j / w i * ((BG Y.B n A) (X j i)) (X j i) ≤ w j / w i * m i
    have e1 : w i * (m j / w j) = w i / w j * m j := by ring
    have e2 : m i / w i * w j = w j / w i * m i := by ring
    rw [e1, e2]; /-> ⊢ … ≤ … + (w i / w j * m j + w j / w i * m i) / 2 -/ linarith
  have k := sum_le_sum fun i hi => sum_le_sum (k i hi)
  --> k : (∑ i ∈ I, ∑ i_1 ∈ I, … fun a => ((Y.c (t i_1)) (e i_1 a)) (χ i_1)) ≤ ∑ i ∈ I, ∑ i_1 ∈ I, (dl (t i) (t i_1) * bf S n n A (e i) (e i_1) * (Y.B (χ i)) (χ i_1) + (w i * (m i_1 / w i_1) + m i / w i * w i_1) / 2)
  simp only [← map_sum, ← LinearMap.sum_apply, sum_add_distrib, ← sum_div, ← mul_sum, ← sum_mul, sum_fn] at k
  --> k : (((BG Y.B n A) fun a => ∑ c ∈ I, ((Y.c (t c)) (e c a)) (χ c)) fun a => ∑ c ∈ I, ((Y.c (t c)) (e c a)) (χ c)) ≤ ∑ x ∈ I, ∑ x_1 ∈ I, dl (t x) (t x_1) * bf S n n A (e x) (e x_1) * (Y.B (χ x)) (χ x_1) + ((∑ i ∈ I, w i) * ∑ i ∈ I, m i / w i + (∑ i ∈ I, m i / w i) * ∑ i ∈ I, w i) / 2
  rw [BG_eq] at k; simp only [m] at k; /-> k : (bf Y.B n n A (fun a => …) …) ≤ … + ((∑ i ∈ I, w i) * ∑ x ∈ I, bf (Y.ga (t x)) n n A (e x) (e x) / w x + (∑ x ∈ I, bf (Y.ga (t x)) n n A (e x) (e x) / w x) * ∑ i ∈ I, w i) / 2 -/ linarith
end G
end
end

-- Module Out
def Out.Facts : Prop :=
  (Numerics.psd (30 : ℕ) fun «p» «q» : ℕ => ((Nat.cast (if («p» = «q») then (1 : ℕ) else (0 : ℕ)) : ℝ) - (Numerics.«SV» «p» «q»))) ∧
  (∀ «p» : ℕ, «p» < (30 : ℕ) → ((Numerics.«SV» «p» «p») ≤ (1 : ℝ))) ∧
  (∀ «j» : ℕ, «j» < (4 : ℕ) → (((0 : ℝ) ≤ (Numerics.«oCP» «j»)) ∧ … (the rest restates the numerics in Lean)
section
noncomputable section
namespace G
open Finset QM Real Numerics TensorProduct
section
variable {E : Type*} [AddCommGroup E] [Module ℝ E] {B : BF E} {n m : ℕ} {A : ℕ → ℕ → ℝ} {u u' w : ℕ → E} {t : ℝ}
theorem bf_linl : bf B n m A (fun a => t • u a + u' a) w = t * bf B n m A u w + bf B n m A u' w := by
  simp [bf_row, sum_add_distrib, mul_sum]
theorem bf_linr : bf B n m A w (fun a => t • u a + u' a) = t * bf B n m A w u + bf B n m A w u' := by
  simp [bf_col, sum_add_distrib, mul_sum]
theorem lc_kdl {p} (h : p < n) : lc n (fun a => kdl p a) u = u p := by simp [lc, kdl, h]
theorem lix_lt (e J i) : lix e J i < 843 := by unfold lix gta gtb; /-> ⊢ (if J < 18 then if e = 0 then gib J i % 843 else gia J i % 843 else if e = 0 then gia (J - 18) i % 843 else gib (J - 18) i % 843) < 843 -/ split_ifs <;> omega
theorem lpp_lt (J) : lpp J < 900 := by unfold lpp swp fpp; /-> ⊢ (if J < 18 then ipp J % 900 else ipp (J - 18) % 900 % 30 * 30 + ipp (J - 18) % 900 / 30) < 900 -/ split <;> omega
theorem guard {e J a} {f : ℕ → ℝ} : (if lht e J a = 0 then 0 else ∑ i ∈ range (lln J), ∑ _o ∈ range (if lix e J i = a then 1 else 0), f i) =
    ∑ i ∈ range (lln J), ∑ _o ∈ range (if lix e J i = a then 1 else 0), f i := by
  refine ite_eq_right_iff.2 fun h => (sum_eq_zero fun i hi => ?_).symm
  --> h : lht e J a = 0;  i : ℕ;  hi : i ∈ range (lln J)
  --> ⊢ ∑ _o ∈ range (if lix e J i = a then 1 else 0), f i = 0
  rw [sum_eq_zero_iff.1 h i hi]; /-> ⊢ ∑ _o ∈ range 0, f i = 0 -/ rfl
theorem oM_eq (h : Pos B) (x e) (u : ℕ → E) : bf B 843 843 (oM x e) u u =
    ∑ J ∈ range 36, bf B (lln J) (lln J) (oK x e J) (fun i => u (lix e J i)) fun i => u (lix e J i) := by
  have : bf B 843 843 (oM x e) u u = bf B 843 843 (oM0 x e) u u := by
    unfold oM; rw [bf_mul, bf_add, h.tr (A := oM0 x e)]; /-> ⊢ 0.5 * (bf B 843 843 (oM0 x e) u u + bf B 843 843 (oM0 x e) u u) = bf B 843 843 (oM0 x e) u u -/ ring
  rw [this]; unfold oM0; simp only [guard]; rw [bf_sum]
  --> ⊢ ∑ r ∈ range 36, bf B 843 843 (fun a b => ∑ x_1 ∈ range (lln r), ∑ x_2 ∈ range (if lix e r x_1 = a then 1 else 0), ∑ j ∈ range (lln r), ∑ o2 ∈ range (if lix e r j = b then 1 else 0), oK x e r x_1 j) u u = …
  exact sc fun J => by rw [bf_scl (lix_lt e J), bf_scr (lix_lt e J)]
theorem bf_map {F : Type*} [AddCommGroup F] [Module ℝ F] (f : F →ₗ[ℝ] E) (u w : ℕ → F) :
    bf B n m A (fun a => f (u a)) (fun a => f (w a)) = bf (B.compl₁₂ f f) n m A u w := rfl
end
theorem OV_eq (a p) : OV a p = S (z a) (v p) := by simp only [OV, mS_eq, lc_r, v]
theorem SV_eq (p q) : SV p q = S (v p) (v q) := by simp only [SV, OV_eq, lc_l]; /-> ⊢ (S (lc 64 (Cv p) z)) (v q) = (S (v p)) (v q) -/ rfl
theorem kdl_eq (s t) : kdl s t = dl s t := by simp [kdl, dl]
def wv (x j s : ℕ) : O := lc 30 (ow x j s) v
def ph (x t k : ℕ) : O := lc 30 (oph x t k) v
def zl0 (x e s a : ℕ) : O := lc 30 (oLa x e s a) v
def zZ (x e s a : ℕ) : O := oka e • z a + zl0 x e s a
theorem oww_eq (x j s) : oww x j s = S (wv x j s) (wv x j s) := by simp only [oww, SV_eq, lc_r, lc_l, wv]
theorem opp_eq (x t k) : opp x t k = S (ph x t k) (ph x t k) := by simp only [opp, SV_eq, lc_r, lc_l, ph]
theorem zz_M {B : BF O} (h : Pos B) (x e s) : bf B 843 843 (oM x e) (zZ x e s) (zZ x e s) =
    oka e * oka e * bf B 843 843 (oM x e) z z + 2 * oka e * bf B 843 30 (oML x e s) z v + bf B 843 30 (oML x e s) (zl0 x e s) v := by
  have a (u) : bf B 843 30 (oML x e s) u v = bf B 843 843 (oM x e) u (zl0 x e s) := bf_r
  have b : bf B 843 843 (oM x e) (zl0 x e s) z = bf B 843 843 (oM x e) z (zl0 x e s) := by
    rw [← h.tr]; /-> ⊢ bf B 843 843 (fun b a => oM x e a b) z (zl0 x e s) = bf B 843 843 (oM x e) z (zl0 x e s) -/ exact bf_eq fun a _ b _ => by unfold oM; /-> a : ℕ;  x✝¹ : a < 843;  b : ℕ;  x✝ : b < 843  ⊢ 0.5 * (oM0 x e b a + oM0 x e a b) = 0.5 * (oM0 x e a b + oM0 x e b a) -/ rw [add_comm]
  unfold zZ; rw [bf_linl, bf_linr, bf_linr, a, a, b]; /-> ⊢ oka e * (oka e * bf B 843 843 (oM x e) z z + bf B 843 843 (oM x e) z (zl0 x e s)) + (oka e * bf B 843 843 (oM x e) z (zl0 x e s) + bf B 843 843 (oM x e) (zl0 x e s) (zl0 x e s)) = … + 2 * oka e * bf B 843 843 (oM x e) z (zl0 x e s) + bf B 843 843 (oM x e) (zl0 x e s) (zl0 x e s) -/ ring
theorem zz1 (x s a) : zZ x 1 s a = z a - lc 30 (oPi x s a) v := by
  unfold zZ zl0 oLa oka; simp only [one_ne_zero, if_false, lc_mul]; /-> ⊢ 1 • z a + -1 • lc 30 (oPi x s a) v = z a - lc 30 (oPi x s a) v -/ module
theorem zz0 (x s a) : zZ x 0 s a + lc 5 (oOm x s a) (ph x s) = (0.5 : ℝ) • (z a + lc 30 (oPi x s a) v) := by
  unfold zZ zl0 oLa oka ph; simp only [if_true]; rw [lc_sub, lc_mul, lc_lc]; /-> ⊢ 0.5 • z a + (0.5 • lc 30 (oPi x s a) v - lc 30 (fun p => ∑ k ∈ range 5, oOm x s a k * oph x s k p) v) + lc 30 (fun a_1 => ∑ i ∈ range 5, oOm x s a i * oph x s i a_1) v = 0.5 • (z a + lc 30 (oPi x s a) v) -/ module
theorem lc_vv (c d : ℕ → ℝ) : lc 900 (fun R => c (R / 30) * d (R % 30)) vv = lc 30 c v ⊗ₜ lc 30 d v := by
  rw [← lc_tl]; simp only [← lc_tr]; simp only [lc, smul_sum, smul_smul]
  --> ⊢ ∑ x ∈ range 900, (c (x / 30) * d (x % 30)) • vv x = ∑ x ∈ range 30, ∑ x_1 ∈ range 30, (c x * d x_1) • v x ⊗ₜ[ℝ] v x_1
  exact sum_range_div_mod 30 30 fun p q => (c p * d q) • (v p ⊗ₜ v q : PP)
def x0 (x s t J : ℕ) : PP := lc (lln J) (lco J) fun i => zZ x 1 s (lix 1 J i) ⊗ₜ zZ x 0 t (lix 0 J i)
def xq (x s J t k : ℕ) : O := lc (lln J) (oX x J t k) fun i => zZ x 1 s (lix 1 J i)
def x1 (x s t J : ℕ) : PP := x0 x s t J + ∑ k ∈ range 5, xq x s J t k ⊗ₜ ph x t k
theorem gg_dec (x s t) {I} (h : I < 18) : gg I = lc 900 (oV x s t I) vv + x1 x s t I + sw (x1 x t s (18 + I)) := by
  have e (s t J) : x1 x s t J = lc (lln J) (lco J) fun i => zZ x 1 s (lix 1 J i) ⊗ₜ (zZ x 0 t (lix 0 J i) + lc 5 (oOm x t (lix 0 J i)) (ph x t)) := by
    simp only [tmul_add, lc_add', x1, x0, xq, ← lc_tl, ← lc_tr]; congr 1
    --> ⊢ (∑ k ∈ range 5, lc (lln J) (oX x J t k) fun a => zZ x 1 s (lix 1 J a) ⊗ₜ[ℝ] ph x t k) = lc (lln J) (lco J) fun a => lc 5 (oOm x t (lix 0 J a)) fun a_1 => zZ x 1 s (lix 1 J a) ⊗ₜ[ℝ] ph x t a_1
    simp only [lc, smul_sum, smul_smul]; /-> ⊢ ∑ k ∈ range 5, ∑ x_1 ∈ range (lln J), oX x J t k x_1 • zZ x 1 s (lix 1 J x_1) ⊗ₜ[ℝ] ph x t k = ∑ x_1 ∈ range (lln J), ∑ x_2 ∈ range 5, (lco J x_1 * oOm x t (lix 0 J x_1) x_2) • zZ x 1 s (lix 1 J x_1) ⊗ₜ[ℝ] ph x t x_2 -/ exact sum_comm
  unfold oV; rw [e, e, ← lc_lc, map_lc]; unfold lco
  simp only [lc_vv (oPi _ _ _) (oPi _ _ _), zz0, zz1, lln, lI, lix, h, if_true, show ¬18 + I < 18 by omega, if_false, Nat.add_sub_cancel_left, one_ne_zero, sw_t]
  --> ⊢ gg I = ((lc (gl I) (gco I) fun i => lc 30 (oPi x s (gta I i)) v ⊗ₜ[ℝ] lc 30 (oPi x t (gtb I i)) v) + lc (gl I) (fun t => gco I t) fun i => (z (gta I i) - lc 30 (oPi x s (gta I i)) v) ⊗ₜ[ℝ] (0.5 • (z (gtb I i) + lc 30 (oPi x t (gtb I i)) v))) + lc (gl I) (fun t => gco I t) fun i => (0.5 • (z (gta I i) + lc 30 (oPi x s (gta I i)) v)) ⊗ₜ[ℝ] (z (gtb I i) - lc 30 (oPi x t (gtb I i)) v)
  rw [← lc_add', ← lc_add']; refine lc_congr fun i _ => ?_
  --> i : ℕ;  x✝ : i < gl I  ⊢ z (gta I i) ⊗ₜ[ℝ] z (gtb I i) = … + … + …
  simp only [tmul_add, add_tmul, tmul_sub, sub_tmul, tmul_smul, ← smul_tmul']; module
variable {H : Type} [AddCommGroup H] [Module ℝ H] (Y : Sys H)
def Sys.DD (s t P : ℕ) : H := Y.P s t (vv P)
theorem cross (x) : ∑ I ∈ range 18, Y.rho (ff I) (gg I) = ∑ s ∈ range 2, ∑ t ∈ range 2,
    (bf Y.B 18 900 (oV x s t) (fun I => Y.DD s t (fpp I)) (Y.DD s t) + ∑ J ∈ range 36, Y.B (Y.DD s t (lpp J)) (Y.P s t (x1 x s t J))) := by
  have e (f : ℕ → ℝ) : ∑ J ∈ range 36, f J = _ := sum_range_add f 18 18
  --> e : ∀ (f : ℕ → ℝ), ∑ J ∈ range 36, f J = ∑ x ∈ range 18, f x + ∑ x ∈ range 18, f (18 + x)
  simp only [s2, e, bf_row, ← sum_add_distrib]; refine sc' fun I h => ?_
  --> I : ℕ;  h : I < 18  ⊢ (long)
  have a (s t) : Y.B (Y.P s t (ff I)) (Y.P s t (gg I)) = Y.B (Y.DD s t (fpp I)) (lc 900 (oV x s t I) (Y.DD s t)) +
      Y.B (Y.DD s t (lpp I)) (Y.P s t (x1 x s t I)) + Y.B (Y.DD t s (lpp (18 + I))) (Y.P t s (x1 x t s (18 + I))) := by
    rw [gg_dec x s t h]; unfold Sys.DD
    --> ⊢ (Y.B ((Y.P s t) (ff I))) ((Y.P s t) (lc 900 (oV x s t I) vv + x1 x s t I + sw (x1 x t s (18 + I)))) = (Y.B ((Y.P s t) (vv (fpp I)))) (lc 900 (oV x s t I) fun P => (Y.P s t) (vv P)) + (Y.B ((Y.P s t) (vv (lpp I)))) ((Y.P s t) (x1 x s t I)) + (Y.B ((Y.P t s) (vv (lpp (18 + I))))) ((Y.P t s) (x1 x t s (18 + I)))
    simp only [lpp, h, if_true, show ¬18 + I < 18 by omega, if_false, Nat.add_sub_cancel_left, vv_swp (fpp_lt I), Y.P_sw, map_add, map_neg,
      LinearMap.neg_apply, ← map_lc, ff]
  simp only [Y.rho_eq, a, s2]; ring
variable (h : Out.Facts) {x : ℕ} (hx : x < 2)
include h
theorem v_le {p} (hp : p < 30) : S (v p) (v p) ≤ 1 := SV_eq p p ▸ h.2.1 p hp
theorem v_le1 (J) : S (v (lpp J / 30)) (v (lpp J / 30)) ≤ 1 := v_le h (by have := lpp_lt J; /-> this : lpp J < 900  ⊢ lpp J / 30 < 30 -/ omega)
theorem v_le2 (J) : S (v (lpp J % 30)) (v (lpp J % 30)) ≤ 1 := v_le h (by omega)
include hx
theorem t2_le {s} (hs : s < 2) : -2 * ∑ t ∈ range 2, ∑ J ∈ range 36, Y.B (Y.DD s t (lpp J)) (Y.P s t (x0 x s t J)) ≤
    bf (Y.ga s) 843 843 (oD x s) z z + ∑ t ∈ range 2, bf Y.B 36 36 (oT x t) (fun J => Y.DD s t (lpp J)) (fun J => Y.DD s t (lpp J)) +
      1 / 2 * ∑ t ∈ range 2, bf (Y.ga t) 843 843 (oM x 0) (zZ x 0 t) (zZ x 0 t) := by
  obtain ⟨e, he⟩ : ∃ e : ℕ → ℕ → ℕ → O, ∀ t J, e t J = fun a => lc (lln J) (fun i => lco J i * kdl (lix 1 J i) a) fun i => zZ x 0 t (lix 0 J i) :=
    ⟨_, fun _ _ => rfl⟩
  have k (B : BF O) (t J K) : bf B 843 843 (oG x) (e t J) (e t K) =
      bf B (lln J) (lln K) (oGG x J K) (fun i => zZ x 0 t (lix 0 J i)) fun i => zZ x 0 t (lix 0 K i) := by
    rw [he, he, ← bf_l, ← bf_r]; refine bf_eq fun i _ j _ => ?_
    --> i : ℕ;  x✝¹ : i < lln J;  j : ℕ;  x✝ : j < lln K
    --> ⊢ ∑ r ∈ range 843, (∑ r_1 ∈ range 843, lco J i * kdl (lix 1 J i) r_1 * oG x r_1 r) * (lco K j * kdl (lix 1 K j) r) = oGG x J K i j
    simp only [kdl_eq, dl, mul_ite, ite_mul, mul_one, mul_zero, zero_mul, sum_ite_eq, mem_range, lix_lt, if_true, oGG]
  have a := Y.t2 (range 2 ×ˢ range 36) Prod.fst (fun i => e i.1 i.2) (fun i => Y.DD s i.1 (lpp i.2)) (fun i => oom x i.2)
    (fun i hi => (h.2.2.2.2.1 x hx i.2 (mem_range.1 (mem_product.1 hi).2)).1)
    (fun i t f => by
      --> i : ℕ × ℕ;  t : ℕ;  f : O
      --> ⊢ (Y.B (((Y.a t) f) (Y.DD s i.1 (lpp i.2)))) (((Y.a t) f) (Y.DD s i.1 (lpp i.2))) ≤ ((Y.ga t) f) f
      have := Y.aa_le s i.1 (v_le1 h i.2) (v_le2 h i.2) (Y.a t f Y.Φ)
      --> this : (Y.B (((Y.a i.1) (v (lpp i.2 % 30))) (((Y.a s) (v (lpp i.2 / 30))) (((Y.a t) f) Y.Φ)))) (((Y.a i.1) (v (lpp i.2 % 30))) (((Y.a s) (v (lpp i.2 / 30))) (((Y.a t) f) Y.Φ))) ≤ (Y.B (((Y.a t) f) Y.Φ)) (((Y.a t) f) Y.Φ)
      rwa [Y.aa s t, map_neg, ← Y.aa t] at this)
    (n := 843) (A := oG x) (h.2.2.2.2.2.1 x hx).2 (fun a b => by simp only [oG, max_comm, min_comm])
  simp only [sum_product] at a
  have b := Y.pos.schur (n := 843) (m := 843) (A := oG x) (C := oC x s) (D := oD x s) (h.2.2.2.2.2.2.1 x hx s hs)
    (fun a => ∑ t ∈ range 2, ∑ J ∈ range 36, Y.c t (e t J a) (Y.DD s t (lpp J))) fun a => (Y.a s).flip Y.Φ (z a)
  have c (a) (ha : a < 843) : lc 843 (oC x s a) z = -zZ x 1 s a := by
    unfold oC; rw [lc_sub, lc_pad (by decide), lc_kdl ha, ← lc_lc, zz1, neg_sub]; /-> ⊢ (lc 30 (oPi x s a) fun i => lc 64 (Cv i) z) - z a = lc 30 (oPi x s a) v - z a -/ rfl
  have d (t J) : x0 x s t J = ∑ a ∈ range 843, zZ x 1 s a ⊗ₜ e t J a := by
    simp only [he, ← lc_tr]; simp only [x0, lc]; rw [sum_comm]
    --> ⊢ ∑ x_1 ∈ range (lln J), lco J x_1 • zZ x 1 s (lix 1 J x_1) ⊗ₜ[ℝ] zZ x 0 t (lix 0 J x_1) = ∑ y ∈ range (lln J), ∑ x_1 ∈ range 843, (lco J y * kdl (lix 1 J y) x_1) • zZ x 1 s x_1 ⊗ₜ[ℝ] zZ x 0 t (lix 0 J y)
    simp only [kdl_eq, dl, mul_ite, mul_one, mul_zero, ite_smul, zero_smul, sum_ite_eq, mem_range, lix_lt, if_true]
  have e1 : bf Y.B 843 843 (oC x s) (fun a => ∑ t ∈ range 2, ∑ J ∈ range 36, Y.c t (e t J a) (Y.DD s t (lpp J))) (fun a => (Y.a s).flip Y.Φ (z a)) =
      -∑ t ∈ range 2, ∑ J ∈ range 36, Y.B (Y.DD s t (lpp J)) (Y.P s t (x0 x s t J)) := by
    rw [bf_row, sc' fun a ha => by rw [← map_lc, c a ha]]
    --> ⊢ ∑ i ∈ range 843, (Y.B (∑ t ∈ range 2, ∑ J ∈ range 36, ((Y.c t) (e t J i)) (Y.DD s t (lpp J)))) (((Y.a s).flip Y.Φ) (-zZ x 1 s i)) = …
    simp only [d, map_neg, sum_neg_distrib, map_sum, LinearMap.sum_apply, Y.adj, Y.P_t, LinearMap.flip_apply]
    --> ⊢ -∑ x_1 ∈ range 843, ∑ x_2 ∈ range 2, ∑ x_3 ∈ range 36, (Y.B (Y.DD s x_2 (lpp x_3))) (((Y.a x_2) (e x_2 x_3 x_1)) (((Y.a s) (zZ x 1 s x_1)) Y.Φ)) = -∑ x_1 ∈ range 2, ∑ x_2 ∈ range 36, ∑ x_3 ∈ range 843, (Y.B (Y.DD s x_1 (lpp x_2))) (((Y.a x_1) (e x_1 x_2 x_3)) (((Y.a s) (zZ x 1 s x_3)) Y.Φ))
    rw [sum_comm]; /-> ⊢ -∑ y ∈ range 2, ∑ x_1 ∈ range 843, ∑ x_2 ∈ range 36, (Y.B (Y.DD s y (lpp x_2))) (((Y.a y) (e y x_2 x_1)) (((Y.a s) (zZ x 1 s x_1)) Y.Φ)) = … -/ exact congrArg _ (sc fun _ => sum_comm)
  have e2 : ∑ t ∈ range 2, ∑ J ∈ range 36, ∑ t' ∈ range 2, ∑ K ∈ range 36, dl t t' * bf S 843 843 (oG x) (e t J) (e t' K) *
      Y.B (Y.DD s t (lpp J)) (Y.DD s t' (lpp K)) = ∑ t ∈ range 2, bf Y.B 36 36 (oT x t) (fun J => Y.DD s t (lpp J)) (fun J => Y.DD s t (lpp J)) := by
    refine sc' fun t ht => sc fun J => ?_
    --> t : ℕ;  ht : t < 2;  J : ℕ
    --> ⊢ … = ∑ b ∈ range 36, oT x t J b * (Y.B ((fun J => Y.DD s t (lpp J)) J)) ((fun J => Y.DD s t (lpp J)) b)
    rw [sum_eq_single_of_mem t (mem_range.2 ht) fun b _ hb => by simp [dl_ne' hb]]
    --> ⊢ ∑ K ∈ range 36, dl t t * bf S 843 843 (oG x) (e t J) (e t K) * (Y.B (Y.DD s t (lpp J))) (Y.DD s t (lpp K)) = …
    refine sc fun K => ?_
    --> K : ℕ  ⊢ … = oT x t J K * … ((fun J => Y.DD s t (lpp J)) K)
    have o (a b) : oSo x t a b = S (zZ x 0 t a) (zZ x 0 t b) := by
      have this (p : ℕ) : oSz x t b p = S (v p) (zZ x 0 t b) := by
        rw [posS.symm]; simp only [oSz, OV_eq, SV_eq, lc_l]; /-> ⊢ 0.5 * (S (z b)) (v p) + (S (lc 30 (oLa x 0 t b) v)) (v p) = (S (zZ x 0 t b)) (v p) -/ simp [zZ, zl0, oka]
      simp only [oSo, this, OV_eq, mS_eq, lc_l, lc_r]; /-> ⊢ 0.5 * (0.5 * (S (z a)) (z b) + (S (z a)) (lc 30 (oLa x 0 t b) v)) + (S (lc 30 (oLa x 0 t a) v)) (zZ x 0 t b) = (S (zZ x 0 t a)) (zZ x 0 t b) -/ simp [zZ, zl0, oka]
    rw [k, dl_self, one_mul]; simp only [oT, o]; /-> ⊢ (bf S (lln J) (lln K) (oGG x J K) (fun i => zZ x 0 t (lix 0 J i)) fun i => zZ x 0 t (lix 0 K i)) * … = (∑ x_1 ∈ range (lln J), ∑ x_2 ∈ range (lln K), oGG x J K x_1 x_2 * (S (zZ x 0 t (lix 0 J x_1))) (zZ x 0 t (lix 0 K x_2))) * (Y.B (Y.DD s t (lpp J))) (Y.DD s t (lpp K)) -/ rfl
  have e3 : (∑ _t ∈ range 2, ∑ J ∈ range 36, oom x J) * ∑ t ∈ range 2, ∑ J ∈ range 36, bf (Y.ga t) 843 843 (oG x) (e t J) (e t J) / oom x J =
      1 / 2 * ∑ t ∈ range 2, bf (Y.ga t) 843 843 (oM x 0) (zZ x 0 t) (zZ x 0 t) := by
    rw [s2, mul_sum, mul_sum]; refine sc fun t => ?_
    --> t : ℕ  ⊢ (∑ J ∈ range 36, oom x J + ∑ J ∈ range 36, oom x J) * … = 1 / 2 * …
    rw [oM_eq (Y.pos_ga t), mul_sum, mul_sum]; refine sc fun J => ?_
    --> J : ℕ
    --> ⊢ … * (… / oom x J) = 1 / 2 * bf (Y.ga t) (lln J) (lln J) (oK x 0 J) (fun i => zZ x 0 t (lix 0 J i)) fun i => zZ x 0 t (lix 0 J i)
    unfold oK; simp only [if_true]; rw [k, bf_mul, ork]; /-> ⊢ … * ((bf (Y.ga t) (lln J) (lln J) (oGG x J J) (fun i => zZ x 0 t (lix 0 J i)) fun i => zZ x 0 t (lix 0 J i)) / oom x J) = 1 / 2 * ((4 * ∑ K ∈ range 36, oom x K) / oom x J * bf (Y.ga t) (lln J) (lln J) (oGG x J J) (fun i => zZ x 0 t (lix 0 J i)) fun i => zZ x 0 t (lix 0 J i)) -/ ring
  rw [e2, e3] at a; rw [e1, bf_map, ← Sys.ga] at b; linarith
theorem qo_le (s) : 2 * bf (Y.ga s) 843 30 (oL x s) (zZ x 1 s) v - bf (Y.ga s) 843 843 (oM x 1) (zZ x 1 s) (zZ x 1 s) -
    ∑ t ∈ range 2, ∑ k ∈ range 5, oil x t k * (opp x t k - Y.ga t (ph x t k) (ph x t k)) ≤
    2 * ∑ t ∈ range 2, ∑ J ∈ range 36, ∑ k ∈ range 5, Y.B (Y.DD s t (lpp J)) (Y.P s t (xq x s J t k ⊗ₜ ph x t k)) := by
  have a := sle fun J hJ => sle fun t ht => sle fun k hk =>
    Y.qo s t (v_le1 h J) (v_le2 h J) (xq x s J t k) (ph x t k) ((h.2.2.2.2.1 x hx J hJ).2 t ht k hk)
  simp only [sum_sub_distrib, ← mul_sum] at a
  refine le_trans (le_of_eq ?_) (a.trans_eq (congrArg _ sum_comm))
  refine congrArg₂ _ (congrArg₂ _ (congrArg _ ?_) ?_) ?_
  --> ⊢ … = ∑ i ∈ range 36, ∑ i_1 ∈ range 2, ∑ i_2 ∈ range 5, ((Y.ga s) (xq x s i i_1 i_2)) ((S (v (lpp i % 30))) (ph x i_1 i_2) • v (lpp i / 30) - (dl s i_1 * (S (v (lpp i / 30))) (ph x i_1 i_2)) • v (lpp i % 30))
  · unfold oL; rw [bf_sum]; refine sc fun J => ?_
    --> J : ℕ
    --> ⊢ bf (Y.ga s) 843 30 (fun a p => ∑ i ∈ range (lln J), ∑ o ∈ range (if lix 1 J i = a then 1 else 0), oLk x s J i p) (zZ x 1 s) v = ∑ i ∈ range 2, ∑ i_1 ∈ range 5, ((Y.ga s) (xq x s J i i_1)) ((S (v (lpp J % 30))) (ph x i i_1) • v (lpp J / 30) - (dl s i * (S (v (lpp J / 30))) (ph x i i_1)) • v (lpp J % 30))
    rw [bf_scl (lix_lt 1 J)]; unfold oLk; rw [bf_sum]; refine sc fun t => ?_
    --> t : ℕ
    --> ⊢ bf (Y.ga s) (lln J) 30 (fun i p => ∑ k ∈ range 5, oX x J t k i * oN x s J t k p) (fun i => zZ x 1 s (lix 1 J i)) v = ∑ i ∈ range 5, ((Y.ga s) (xq x s J t i)) ((S (v (lpp J % 30))) (ph x t i) • v (lpp J / 30) - (dl s t * (S (v (lpp J / 30))) (ph x t i)) • v (lpp J % 30))
    rw [bf_gram]; refine sc fun k => congrArg _ ?_
    --> k : ℕ
    --> ⊢ lc 30 (oN x s J t k) v = (S (v (lpp J % 30))) (ph x t k) • v (lpp J / 30) - (dl s t * (S (v (lpp J / 30))) (ph x t k)) • v (lpp J % 30)
    have := lpp_lt J
    --> this : lpp J < 900
    unfold oN; rw [lc_sub, lc_mul, lc_mul, lc_kdl (by omega), lc_kdl (by omega)]; simp only [opS, SV_eq, lc_r, kdl_eq]; /-> ⊢ (S (v (lpp J % 30))) (lc 30 (oph x t k) v) • v (lpp J / 30) - (dl s t * (S (v (lpp J / 30))) (lc 30 (oph x t k) v)) • v (lpp J % 30) = … -/ rfl
  --> ⊢ … = ∑ x_1 ∈ range 36, ∑ x_2 ∈ range 2, ∑ x_3 ∈ range 5, ola x x_1 x_2 x_3 * ((Y.ga s) (xq x s x_1 x_2 x_3)) (xq x s x_1 x_2 x_3)
  · rw [oM_eq (Y.pos_ga s)]; refine sc fun J => ?_
    --> J : ℕ
    --> ⊢ (bf (Y.ga s) (lln J) (lln J) (oK x 1 J) (fun i => zZ x 1 s (lix 1 J i)) fun i => zZ x 1 s (lix 1 J i)) = ∑ x_1 ∈ range 2, ∑ x_2 ∈ range 5, ola x J x_1 x_2 * ((Y.ga s) (xq x s J x_1 x_2)) (xq x s J x_1 x_2)
    unfold oK; simp only [one_ne_zero, if_false]; rw [bf_sum]; refine sc fun t => ?_
    --> t : ℕ
    --> ⊢ (bf (Y.ga s) (lln J) (lln J) (fun i j => ∑ k ∈ range 5, ola x J t k * (oX x J t k i * oX x J t k j)) (fun i => zZ x 1 s (lix 1 J i)) fun i => zZ x 1 s (lix 1 J i)) = ∑ x_1 ∈ range 5, ola x J t x_1 * ((Y.ga s) (xq x s J t x_1)) (xq x s J t x_1)
    rw [bf_sum]; /-> ⊢ (∑ r ∈ range 5, bf (Y.ga s) (lln J) (lln J) (fun i j => ola x J t r * (oX x J t r i * oX x J t r j)) (fun i => zZ x 1 s (lix 1 J i)) fun i => zZ x 1 s (lix 1 J i)) = … -/ exact sc fun k => by rw [bf_mul, bf_outer]; /-> k : ℕ  ⊢ ola x J t k * ((Y.ga s) (lc (lln J) (oX x J t k) fun i => zZ x 1 s (lix 1 J i))) (lc (lln J) (oX x J t k) fun i => zZ x 1 s (lix 1 J i)) = ola x J t k * ((Y.ga s) (xq x s J t k)) (xq x s J t k) -/ rfl
  --> ⊢ … = ∑ x_1 ∈ range 36, ∑ x_2 ∈ range 2, ∑ x_3 ∈ range 5, 1 / ola x x_1 x_2 x_3 * ((S (ph x x_2 x_3)) (ph x x_2 x_3) - ((Y.ga x_2) (ph x x_2 x_3)) (ph x x_2 x_3))
  · symm; rw [sum_comm]; refine sc fun t => ?_
    --> t : ℕ
    --> ⊢ ∑ x_1 ∈ range 36, ∑ x_2 ∈ range 5, 1 / ola x x_1 t x_2 * ((S (ph x t x_2)) (ph x t x_2) - ((Y.ga t) (ph x t x_2)) (ph x t x_2)) = …
    rw [sum_comm]; /-> ⊢ ∑ y ∈ range 5, ∑ x_1 ∈ range 36, 1 / ola x x_1 t y * ((S (ph x t y)) (ph x t y) - ((Y.ga t) (ph x t y)) (ph x t y)) = … -/ exact sc fun k => by rw [oil, sum_mul, opp_eq]
variable (h2 : Two.Facts) {n : ℕ → ℝ} (hn : ∀ t, Y.Num t (n t) Y.Φ) (h7 : n 0 + n 1 = 7)
include h2
omit h hx in
theorem bs_le {t n y} (hy : Y.Num t n y) : bf (Y.B.compl₁₂ ((Y.a t).flip y) ((Y.a t).flip y)) 843 843 (kD 4) z z ≤ n * Y.B y y := by
  rw [← bf_map, bf_kD]; /-> ⊢ ∑ r ∈ range (kdn 4), (Y.B (((Y.a t).flip y) (xi 4 r))) (((Y.a t).flip y) (xi 4 r)) ≤ n * (Y.B y) y -/ exact Y.bessel hy (xi_gram h2)
def Sys.GD (x j s t : ℕ) : ℝ := bf Y.B 30 30 (oDp j) (fun q => Y.a t (v q) (Y.c s (wv x j s) Y.Φ)) fun q => Y.a t (v q) (Y.c s (wv x j s) Y.Φ)
include hn
theorem mf_le {j s} (hj : j < 4) (hs : s < 2) (t) : oal x j s * bf (Y.ga t) 843 843 (kD j) z z +
    ohc x j s * (dl s t * (∑ a ∈ range 843, odw x j s a * osw a x j s - 2 * Y.ga s (lc 843 (odw x j s) z) (wv x j s)) -
      (oCP j * ((n t + dl s t) * (oww x j s - Y.ga s (wv x j s) (wv x j s))) + Y.GD x j s t)) ≤
    ∑ r ∈ range 464, Y.B (Y.P s t (uo j ⊗ₜ xi j r)) (Y.P s t (uo j ⊗ₜ xi j r)) := by
  have p := h.2.2.2.1 x hx j hj s hs
  --> p : 0 ≤ oth x j s ∧ oth x j s ≤ 1 ∧ 0 < oet x j s
  have a := sle (n := 464) fun r _ => Y.mf s t (uo j) (wv x j s) (xi j r) (θ := oth x j s) (η := oet x j s) (by tauto)
  refine le_trans ?_ a
  have kd : kdn j = 464 := if_pos hj
  have e1 : ouu j = S (uo j) (uo j) := by simp only [ouu, mS_eq, lc_r, lc_l, uo]
  have e2 : ouw x j s = S (uo j) (wv x j s) := by simp only [ouw, OV_eq, lc_r, lc_l, uo, wv]
  have e3 (a) : osw a x j s = S (z a) (wv x j s) := by simp only [osw, OV_eq, lc_r, wv]
  have e4 (B : BF O) : ∑ r ∈ range 464, S (xi j r) (wv x j s) * B (xi j r) (wv x j s) = B (lc 843 (odw x j s) z) (wv x j s) := by
    have := bf_kD (BR.compl₁₂ (S.flip (wv x j s)) (B.flip (wv x j s))) LinearMap.id j
    --> this : (bf (LinearMap.compl₁₂ BR ((LinearMap.flip S) (wv x j s)) ((LinearMap.flip B) (wv x j s))) 843 843 (kD j) (fun a => LinearMap.id (z a)) fun a => LinearMap.id (z a)) = ∑ r ∈ range (kdn j), ((LinearMap.compl₁₂ BR ((LinearMap.flip S) (wv x j s)) ((LinearMap.flip B) (wv x j s))) (LinearMap.id (xi j r))) (LinearMap.id (xi j r))
    rw [kd, bf_col] at this; refine this.symm.trans ?_
    --> this : ∑ b ∈ range 843, (… (lc 843 (fun a => kD j a b) fun a => LinearMap.id (z a))) (LinearMap.id (z b)) = ∑ r ∈ range 464, …
    --> ⊢ ∑ b ∈ range 843, ((LinearMap.compl₁₂ BR ((LinearMap.flip S) (wv x j s)) ((LinearMap.flip B) (wv x j s))) (lc 843 (fun a => kD j a b) fun a => LinearMap.id (z a))) (LinearMap.id (z b)) = …
    rw [← lc_l]; /-> ⊢ … = ∑ i ∈ range 843, odw x j s i * (B (z i)) (wv x j s) -/ exact sc fun a => by simp only [odw, e3, mul_comm (S _ _) (kD _ _ _), lc_l]; /-> a : ℕ  ⊢ (… (lc 843 (fun a_1 => kD j a_1 a) fun a => LinearMap.id (z a))) (LinearMap.id (z a)) = (S (lc 843 (fun a_1 => kD j a_1 a) z)) (wv x j s) * (B (z a)) (wv x j s) -/ rfl
  have e5 := bf_kD (Y.ga t) LinearMap.id j
  --> e5 : (bf (Y.ga t) 843 843 (kD j) (fun a => LinearMap.id (z a)) fun a => LinearMap.id (z a)) = ∑ r ∈ range (kdn j), ((Y.ga t) (LinearMap.id (xi j r))) (LinearMap.id (xi j r))
  --> ⊢ (long)
  have c := (Y.pos.comp ((Y.a t).flip (Y.c s (wv x j s) Y.Φ))).psd (h.2.2.1 j hj).2 z
  --> c : 0 ≤ bf (LinearMap.compl₁₂ Y.B ((Y.a t).flip (((Y.c s) (wv x j s)) Y.Φ)) ((Y.a t).flip (((Y.c s) (wv x j s)) Y.Φ))) 843 843 (fun a b => oCP j * kD 4 a b - kD j a b + if a < 64 then if b < 64 then ∑ q ∈ range 30, oDC j a q * Cv q b else 0 else 0) z z
  --> ⊢ (long)
  rw [bf_add, bf_sub, bf_mul, bf_padl (by decide), bf_padr (by decide), bf_r] at c; unfold oDC at c; rw [bf_l, ← bf_map (A := kD j), bf_kD] at c
  --> c : 0 ≤ oCP j * bf … 843 843 (kD 4) z z - ∑ r ∈ range (kdn j), (Y.B (((Y.a t).flip (((Y.c s) (wv x j s)) Y.Φ)) (xi j r))) (((Y.a t).flip (((Y.c s) (wv x j s)) Y.Φ)) (xi j r)) + bf (LinearMap.compl₁₂ Y.B ((Y.a t).flip (((Y.c s) (wv x j s)) Y.Φ)) ((Y.a t).flip (((Y.c s) (wv x j s)) Y.Φ))) 30 30 (oDp j) (fun r => lc 64 (Cv r) z) fun r => lc 64 (Cv r) z
  --> ⊢ (long)
  have d := mul_le_mul_of_nonneg_left (bs_le Y h2 (Y.num_c s (wv x j s) (hn t))) (h.2.2.1 j hj).1
  --> d : oCP j * bf (LinearMap.compl₁₂ Y.B ((Y.a t).flip (((Y.c s) (wv x j s)) Y.Φ)) ((Y.a t).flip (((Y.c s) (wv x j s)) Y.Φ))) 843 843 (kD 4) z z ≤ oCP j * ((n t + dl s t) * (Y.B (((Y.c s) (wv x j s)) Y.Φ)) (((Y.c s) (wv x j s)) Y.Φ))
  --> ⊢ (long)
  rw [Y.et] at d; rw [kd] at c e5
  --> e5 : … = ∑ r ∈ range 464, …;  c : 0 ≤ … - ∑ r ∈ range 464, … + …
  --> d : … ≤ oCP j * ((n t + dl s t) * ((S (wv x j s)) (wv x j s) - ((Y.ga s) (wv x j s)) (wv x j s)))
  --> ⊢ (long)
  simp only [sum_add_distrib, sum_sub_distrib, ← mul_sum, e4]
  rw [oal, e1, e2, oww_eq]; simp only [e3, lc_l (v := z)]
  refine add_le_add (congrArg _ e5).le (mul_le_mul_of_nonneg_left (sub_le_sub_left ?_ _) (mul_nonneg (by tauto) (by linarith [show 0 < oet x j s by tauto])))
  --> ⊢ ∑ x_1 ∈ range 464, (Y.B (((Y.a t) (xi j x_1)) (((Y.c s) (wv x j s)) Y.Φ))) (((Y.a t) (xi j x_1)) (((Y.c s) (wv x j s)) Y.Φ)) ≤ oCP j * ((n t + dl s t) * ((S (wv x j s)) (wv x j s) - ((Y.ga s) (wv x j s)) (wv x j s))) + Y.GD x j s t
  change 0 ≤ _ - ∑ r ∈ range 464, Y.B (Y.a t (xi j r) (Y.c s (wv x j s) Y.Φ)) (Y.a t (xi j r) (Y.c s (wv x j s) Y.Φ)) + Y.GD x j s t at c
  --> c : 0 ≤ … - ∑ r ∈ range 464, (Y.B (((Y.a t) (xi j r)) (((Y.c s) (wv x j s)) Y.Φ))) (((Y.a t) (xi j r)) (((Y.c s) (wv x j s)) Y.Φ)) + Y.GD x j s t
  linarith
include h7
theorem outside : -7 * oEP x + ∑ s ∈ range 2, (oc x s + bf (Y.ga s) 30 30 (oh x s) v v) +
    ∑ s ∈ range 2, ∑ t ∈ range 2, bf Y.B 900 900 (oW x s t) (Y.DD s t) (Y.DD s t) -
    ∑ s ∈ range 2, ∑ t ∈ range 2, ∑ j ∈ range 4, ohc x j s * Y.GD x j s t ≤
    ∑ s ∈ range 2, bf (Y.ga s) 843 843 Ff z z + (bf Y.rho 900 900 wW0 vv vv + 2 * ∑ I ∈ range 18, Y.rho (ff I) (gg I) +
      ∑ j ∈ range 4, ∑ r ∈ range 464, Y.rho (uo j ⊗ₜ xi j r) (uo j ⊗ₜ xi j r)) := by
  have a := sle fun s hs => t2_le Y h hx (s := s) hs
  --> a : ∑ i ∈ range 2, -2 * ∑ t ∈ range 2, ∑ J ∈ range 36, (Y.B (Y.DD i t (lpp J))) ((Y.P i t) (x0 x i t J)) ≤ ∑ i ∈ range 2, ((bf (Y.ga i) 843 843 (oD x i) z z + ∑ t ∈ range 2, bf Y.B 36 36 (oT x t) (fun J => Y.DD i t (lpp J)) fun J => Y.DD i t (lpp J)) + 1 / 2 * ∑ t ∈ range 2, bf (Y.ga t) 843 843 (oM x 0) (zZ x 0 t) (zZ x 0 t))
  have b := sle (n := 2) fun s _ => qo_le Y h hx s
  --> b : ∑ i ∈ range 2, (2 * bf (Y.ga i) 843 30 (oL x i) (zZ x 1 i) v - bf (Y.ga i) 843 843 (oM x 1) (zZ x 1 i) (zZ x 1 i) - ∑ t ∈ range 2, ∑ k ∈ range 5, oil x t k * (opp x t k - ((Y.ga t) (ph x t k)) (ph x t k))) ≤ ∑ i ∈ range 2, 2 * ∑ t ∈ range 2, ∑ J ∈ range 36, ∑ k ∈ range 5, (Y.B (Y.DD i t (lpp J))) ((Y.P i t) (xq x i J t k ⊗ₜ[ℝ] ph x t k))
  have c := sle fun j hj => sle fun s hs => sle (n := 2) fun t _ => mf_le Y h hx h2 hn (j := j) (s := s) hj hs t
  have d (s) : oEP x * bf (Y.ga s) 843 843 (kD 4) z z ≤ oEP x * n s :=
    mul_le_mul_of_nonneg_left ((bs_le Y h2 (hn s)).trans_eq (by rw [Y.one, mul_one])) (h.2.2.2.2.2.1 x hx).1
  have e1 : bf Y.rho 900 900 wW0 vv vv = ∑ s ∈ range 2, ∑ t ∈ range 2, bf Y.B 900 900 wW0 (Y.DD s t) (Y.DD s t) := by
    simp only [bf, Y.rho_eq, s2, mul_add, sum_add_distrib, Sys.DD]
  have e2 (s t) : bf Y.B 900 900 (oW x s t) (Y.DD s t) (Y.DD s t) = bf Y.B 900 900 wW0 (Y.DD s t) (Y.DD s t) +
      2 * bf Y.B 18 900 (oV x s t) (fun I => Y.DD s t (fpp I)) (Y.DD s t) - bf Y.B 36 36 (oT x t) (fun J => Y.DD s t (lpp J)) (fun J => Y.DD s t (lpp J)) := by
    unfold oW; /-> ⊢ bf Y.B 900 900 (fun P R => wW0 P R + 2 * ∑ I ∈ range 18, ∑ o ∈ range (if fpp I = P then 1 else 0), oV x s t I R - ∑ J ∈ range 36, ∑ o1 ∈ range (if lpp J = P then 1 else 0), ∑ K ∈ range 36, ∑ o2 ∈ range (if lpp K = R then 1 else 0), oT x t J K) (Y.DD s t) (Y.DD s t) = … -/ rw [bf_sub, bf_add, bf_mul, bf_scl fpp_lt, bf_scl lpp_lt, bf_scr lpp_lt]
  have e3 (s) : bf (Y.ga s) 30 30 (oh x s) v v = bf (Y.ga s) 30 30 (oFV x s) v v + 2 * bf (Y.ga s) 843 30 (oL x s) (zl0 x 1 s) v -
      bf (Y.ga s) 843 30 (oML x 0 s) (zl0 x 0 s) v - bf (Y.ga s) 843 30 (oML x 1 s) (zl0 x 1 s) v +
      ∑ j ∈ range 4, 8 * oCP j * ohc x j s * Y.ga s (wv x j s) (wv x j s) + 2 * ∑ k ∈ range 5, oil x s k * Y.ga s (ph x s k) (ph x s k) := by
    unfold oh; rw [bf_add, bf_add, bf_sub, bf_sub, bf_add, bf_mul, bf_mul, bf_l, bf_l, bf_l, bf_sum, bf_sum]
    simp only [bf_mul, bf_outer]; rfl
  have e4 (s) : bf (Y.ga s) 843 843 (oD x s) z z = bf (Y.ga s) 843 843 Ff z z + oEP x * bf (Y.ga s) 843 843 (kD 4) z z +
      ∑ j ∈ range 4, (oal x j 0 + oal x j 1) * bf (Y.ga s) 843 843 (kD j) z z - 0.25 * bf (Y.ga s) 843 843 (oM x 0) z z -
      bf (Y.ga s) 843 843 (oM x 1) z z + (2 * bf (Y.ga s) 843 30 (oL x s) z v - bf (Y.ga s) 843 30 (oML x 0 s) z v -
      2 * bf (Y.ga s) 843 30 (oML x 1 s) z v - ∑ j ∈ range 4, 2 * ohc x j s * Y.ga s (lc 843 (odw x j s) z) (wv x j s) -
      bf (Y.ga s) 30 30 (oFV x s) v v) := by
    unfold oD; rw [bf_add, bf_sub, bf_sub, bf_add, bf_add, bf_padr (by decide), bf_r, bf_sum]
    --> ⊢ (bf (Y.ga s) 843 843 Ff z z + bf (Y.ga s) 843 843 (fun a b => oEP x * kD 4 a b) z z + ∑ r ∈ range 4, bf (Y.ga s) 843 843 (fun a b => (oal x r 0 + oal x r 1) * kD r a b) z z - bf (Y.ga s) 843 843 (fun a b => 0.25 * oM x 0 a b) z z - bf (Y.ga s) 843 843 (oM x 1) z z + bf (Y.ga s) 843 30 (oB x s) z fun r => lc 64 (Cv r) z) = …
    unfold oB; rw [bf_sub, bf_sub, bf_sub, bf_sub, bf_padl (by decide), bf_l, bf_sum]
    simp only [bf_mul, bf_outer]; rfl
  have e5 (s) : bf (Y.ga s) 843 30 (oL x s) (zZ x 1 s) v = oka 1 * bf (Y.ga s) 843 30 (oL x s) z v + bf (Y.ga s) 843 30 (oL x s) (zl0 x 1 s) v := bf_linl
  have k : oka 0 = 0.5 ∧ oka 1 = 1 ∧ dl 0 1 = 0 ∧ dl 1 0 = 0 ∧ n 1 = 7 - n 0 := ⟨rfl, rfl, rfl, rfl, by linarith⟩
  have d1 := d 1
  --> d1 : oEP x * bf (Y.ga 1) 843 843 (kD 4) z z ≤ oEP x * n 1
  rw [e1, cross Y x]
  --> ⊢ … ≤ … + (∑ s ∈ range 2, ∑ t ∈ range 2, bf Y.B 900 900 wW0 (Y.DD s t) (Y.DD s t) + 2 * ∑ s ∈ range 2, ∑ t ∈ range 2, (bf Y.B 18 900 (oV x s t) (fun I => Y.DD s t (fpp I)) (Y.DD s t) + ∑ J ∈ range 36, (Y.B (Y.DD s t (lpp J))) ((Y.P s t) (x1 x s t J))) + …)
  simp only [oc, e2, e3, e4, e5, zz_M (Y.pos_ga _), Y.rho_eq, x1, map_add, map_sum] at a b ⊢
  --> b : ∑ x_1 ∈ range 2, (2 * (oka 1 * bf (Y.ga x_1) 843 30 (oL x x_1) z v + bf (Y.ga x_1) 843 30 (oL x x_1) (zl0 x 1 x_1) v) - (oka 1 * oka 1 * bf (Y.ga x_1) 843 843 (oM x 1) z z + 2 * oka 1 * bf (Y.ga x_1) 843 30 (oML x 1 x_1) z v + bf (Y.ga x_1) 843 30 (oML x 1 x_1) (zl0 x 1 x_1) v) - …) ≤ …
  --> ⊢ (long)
  simp only [s2, s4, k, dl_self, sum_add_distrib, mul_sub (oil _ _ _), sum_sub_distrib] at a b c d1 ⊢
  --> d1 : oEP x * bf (Y.ga 1) 843 843 (kD 4) z z ≤ oEP x * (7 - n 0)  ⊢ (long)
  linarith [d 0]
end G
end
end

-- Module Sdp
def Sdp.Facts : Prop :=
  (∀ «x» : ℕ, «x» < (2 : ℕ) → (∀ «e» : ℕ, «e» < (3 : ℕ) → (∀ «s» : ℕ, «s» < (2 : ℕ) → (∀ «t» : ℕ, «t» < (2 : ℕ) → (Numerics.psd (30 : ℕ) fun «p» «q» : ℕ => (Numerics.«yR» «x» «e» «s» «t» «p» «q»)))))) ∧
  (∀ «x» : ℕ, «x» < (2 : ℕ) → (∀ «s» : ℕ, «s» < (2 : ℕ) → (Numerics.psd (30 : ℕ) fun «p» «q» : ℕ => (Numerics.«yh» «x» «s» «p» «q»)))) ∧
  (∀ «x» : ℕ, «x» < (2 : ℕ) → (∀ «s» : ℕ, «s» < (2 : ℕ) → (∀ «t» : ℕ, «t» < (2 : ℕ) → (Numerics.psd (900 : ℕ) fun «i» «j» : ℕ => (Numerics.«yW3» «x» «s» «t» («i» / (30 : ℕ)) («i» % (30 : ℕ)) («j» / (30 : ℕ)) («j» % (30 : ℕ))))))) ∧
  True
section
noncomputable section
namespace G
open Finset QM Real Numerics TensorProduct
variable {H : Type} [AddCommGroup H] [Module ℝ H] (Y : Sys H)
abbrev T6 := ℕ → ℕ → ℕ → ℕ → ℕ → ℕ → ℝ
def S6 (f : T6) := ∑ s ∈ range 2, ∑ t ∈ range 2, ∑ p ∈ range 30, ∑ q ∈ range 30, ∑ r ∈ range 30, ∑ u ∈ range 30, f s t p q r u
theorem sw0 (f : T6) : S6 f = S6 fun s t p q r u => f t s p q r u := sum_comm
theorem sw1 (f : T6) : S6 f = S6 fun s t p q r u => f s t q p r u := sc fun _ => sc fun _ => sum_comm
theorem sw2 (f : T6) : S6 f = S6 fun s t p q r u => f s t p r q u := sc fun _ => sc fun _ => sc fun _ => sum_comm
theorem sw3 (f : T6) : S6 f = S6 fun s t p q r u => f s t p q u r := sc fun _ => sc fun _ => sc fun _ => sc fun _ => sum_comm
theorem sw4 (f : T6) : S6 f = S6 fun s t p q r u => f t s q p u r := (sw0 f).trans ((sw1 _).trans (sw3 _))
theorem S6_perm (f : T6) : ∑ s ∈ range 2, ∑ p ∈ range 30, ∑ q ∈ range 30, ∑ t ∈ range 2, ∑ r ∈ range 30, ∑ u ∈ range 30, f s t p q r u = S6 f :=
  sc fun _ => sum_comm_cycle
theorem S5_perm {n m : ℕ} (f : ℕ → ℕ → ℕ → ℕ → ℕ → ℝ) : ∑ p ∈ range n, ∑ q ∈ range n, ∑ r ∈ range n, ∑ u ∈ range n, ∑ j ∈ range m, f p q r u j =
    ∑ j ∈ range m, ∑ p ∈ range n, ∑ q ∈ range n, ∑ r ∈ range n, ∑ u ∈ range n, f p q r u j :=
  (sc fun _ => sc fun _ => sum_comm_cycle).trans sum_comm_cycle
theorem S6_add (f g : T6) : S6 f + S6 g = S6 fun s t p q r u => f s t p q r u + g s t p q r u := by simp only [S6, sum_add_distrib]
theorem S6_sub (f g : T6) : S6 f - S6 g = S6 fun s t p q r u => f s t p q r u - g s t p q r u := by simp only [S6, sum_sub_distrib]
theorem S6_ad {f g f' g' : T6} (h : S6 f = S6 g) (h' : S6 f' = S6 g') : S6 (f + f') = S6 (g + g') :=
  (S6_add f f').symm.trans ((congrArg₂ _ h h').trans (S6_add g g'))
theorem S6_eq {f g a b : T6} (h : S6 a = S6 b) (e : ∀ s t p q r u, (f + b) s t p q r u = (g + a) s t p q r u) : S6 f = S6 g := by
  have : S6 f + S6 b = S6 g + S6 a := by rw [S6_add, S6_add]; refine congrArg S6 ?_; ext; /-> x✝⁵ x✝⁴ x✝³ x✝² x✝¹ x✝ : ℕ  ⊢ f x✝⁵ x✝⁴ x✝³ x✝² x✝¹ x✝ + b x✝⁵ x✝⁴ x✝³ x✝² x✝¹ x✝ = g x✝⁵ x✝⁴ x✝³ x✝² x✝¹ x✝ + a x✝⁵ x✝⁴ x✝³ x✝² x✝¹ x✝ -/ apply e
  linarith
theorem ygr_comm (i j) : ygr i j = ygr j i := by simp only [ygr, ydot, min_comm, mul_comm]
theorem yZ_eq (b i j) : yZ b i j = ygr (900 * b + i) (900 * b + j) := tri rfl (ygr_comm ..)
theorem yC1_eq (x i j) : yC1 x i j = ygr (i + 1801 * (x + 8)) (j + 1801 * (x + 8)) := tri rfl (ygr_comm ..)
theorem ygr_pos {ι : Type} (I : Finset ι) (e : ι → ℕ) (w : ι → H) : 0 ≤ ∑ i ∈ I, ∑ j ∈ I, ygr (e i) (e j) * Y.B (w i) (w j) := by
  let l (i k) := if k < yln (e i) then yL (yof (e i) + k) else 0
  refine (snn (n := I.sup fun i => yln (e i)) fun k _ => Y.pos.nn (∑ i ∈ I, l i k • w i)).trans_eq ?_
  --> ⊢ ∑ i ∈ range (I.sup fun i => yln (e i)), (Y.B (∑ i_1 ∈ I, l i_1 i • w i_1)) (∑ i_1 ∈ I, l i_1 i • w i_1) = …
  simp only [map_sum, map_smul, LinearMap.sum_apply, LinearMap.smul_apply, smul_eq_mul, mul_sum]
  --> ⊢ ∑ x ∈ range (I.sup fun i => yln (e i)), ∑ x_1 ∈ I, ∑ i ∈ I, l x_1 x * (l i x * (Y.B (w i)) (w x_1)) = …
  rw [sum_comm]; refine sum_congr rfl fun i hi => ?_
  --> i : ι;  hi : i ∈ I
  --> ⊢ ∑ x ∈ range (I.sup fun i => yln (e i)), ∑ i_1 ∈ I, l i x * (l i_1 x * (Y.B (w i_1)) (w i)) = …
  rw [sum_comm]; refine sum_congr rfl fun j _ => ?_
  --> j : ι;  x✝ : j ∈ I
  --> ⊢ ∑ x ∈ range (I.sup fun i => yln (e i)), l i x * (l j x * (Y.B (w j)) (w i)) = ygr (e i) (e j) * (Y.B (w i)) (w j)
  rw [ygr, ydot, ← sum_pad ((min_le_left _ (yln (e j))).trans (le_sup (f := fun i => yln (e i)) hi)), sum_mul, Y.pos.symm]
  --> ⊢ ∑ x ∈ range (I.sup fun i => yln (e i)), l i x * (l j x * (Y.B (w i)) (w j)) = ∑ i_1 ∈ range (I.sup fun i => yln (e i)), (if i_1 < min (yln (e i)) (yln (e j)) then yL (yof (e i) + i_1) * yL (yof (e j) + i_1) else 0) * (Y.B (w i)) (w j)
  refine sc fun k => ?_
  --> k : ℕ
  --> ⊢ l i k * (l j k * (Y.B (w i)) (w j)) = (if k < min (yln (e i)) (yln (e j)) then yL (yof (e i) + k) * yL (yof (e j) + k) else 0) * (Y.B (w i)) (w j)
  simp only [l, lt_min_iff, ite_and]; /-> ⊢ (if k < yln (e i) then yL (yof (e i) + k) else 0) * ((if k < yln (e j) then yL (yof (e j) + k) else 0) * (Y.B (w i)) (w j)) = (if k < yln (e i) then if k < yln (e j) then … else 0 else 0) * (Y.B (w i)) (w j) -/ split_ifs <;> ring
theorem sdm (F : ℕ → ℕ → ℕ → ℝ) : ∑ P ∈ range 900, F P (P / 30) (P % 30) = ∑ p ∈ range 30, ∑ q ∈ range 30, F (p * 30 + q) p q := by
  rw [← sum_range_div_mod]; /-> ⊢ ∑ P ∈ range 900, F P (P / 30) (P % 30) = ∑ p ∈ range (30 * 30), F (p / 30 * 30 + p % 30) (p / 30) (p % 30) -/ simp only [Nat.div_add_mod']
theorem sdm2 (F : ℕ → ℕ → ℕ → ℕ → ℕ → ℕ → ℝ) : ∑ P ∈ range 900, ∑ R ∈ range 900, F P R (P / 30) (P % 30) (R / 30) (R % 30) =
    ∑ p ∈ range 30, ∑ q ∈ range 30, ∑ r ∈ range 30, ∑ u ∈ range 30, F (p * 30 + q) (r * 30 + u) p q r u :=
  (sdm fun P p q => ∑ R ∈ range 900, F P R p q (R / 30) (R % 30)).trans (sc fun p => sc fun q => sdm fun R => F _ R p q)
def Sys.D6 : T6 := fun s t p q r u => Y.B (Y.a t (v q) (Y.a s (v p) Y.Φ)) (Y.a t (v u) (Y.a s (v r) Y.Φ))
def Sys.G6 : T6 := fun s t p q r u => Y.B (Y.a t (v q) (Y.c s (v p) Y.Φ)) (Y.a t (v u) (Y.c s (v r) Y.Φ))
def Sys.Q6 : T6 := fun s t p q r u => Y.B (Y.c t (v q) (Y.c s (v p) Y.Φ)) (Y.c t (v u) (Y.c s (v r) Y.Φ))
def Sys.C6 : T6 := fun s t p q r u => Y.B (Y.c s (v p) (Y.a s (v q) Y.Φ)) (Y.c t (v r) (Y.a t (v u) Y.Φ))
def Sys.g6 : T6 := fun s _ p q r u => Y.ga s (v p) (v r) * SV q u
def Sys.k6 : T6 := fun s t p q r u => SV p r * SV q u - Y.g6 s t p q r u - Y.g6 t s q p u r
theorem D6_sw (s t p q r u) : Y.D6 t s q p u r = Y.D6 s t p q r u := by
  rw [Sys.D6, Y.aa s t (v p), Y.aa s t (v r)]; /-> ⊢ (Y.B (-((Y.a t) (v q)) (((Y.a s) (v p)) Y.Φ))) (-((Y.a t) (v u)) (((Y.a s) (v r)) Y.Φ)) = Y.D6 s t p q r u -/ simp only [map_neg, LinearMap.neg_apply, neg_neg, Sys.D6]
theorem G6_eq (s t p q r u) : Y.G6 s t p q r u = Y.g6 t s q p u r - Y.D6 s t r q p u + dl s t * Y.k6 s t p r q u := by
  rw [← D6_sw]; simp only [Sys.G6, Y.GG, Y.cc, Sys.k6, Sys.g6, Sys.D6, SV_eq, ← Y.ga_eq, dl_self]
  by_cases h : s = t
  --> h : s = t  ⊢ (long)
  · subst h; ring
  --> h : ¬s = t  ⊢ (long)
  · rw [dl_ne h]; ring
theorem Q6_eq (s t p q r u) : Y.Q6 s t p q r u = Y.D6 s t p q r u + Y.k6 s t p q r u - dl s t * Y.k6 s t p q u r := by
  rw [Sys.Q6, Y.cc, Y.et, Y.pos.symm]
  --> ⊢ dl t t * (S (v q)) (v u) * ((S (v p)) (v r) - ((Y.ga s) (v p)) (v r)) - (Y.B (((Y.a t) (v q)) (((Y.c s) (v r)) Y.Φ))) (((Y.a t) (v u)) (((Y.c s) (v p)) Y.Φ)) = …
  change _ - Y.G6 s t r q p u = _
  --> ⊢ … - Y.G6 s t r q p u = …
  simp only [G6_eq, Sys.k6, Sys.g6, SV_eq, dl_self, posS.symm (v r), (Y.pos_ga _).symm (v r)]
  by_cases h : s = t
  --> h : s = t  ⊢ (long)
  · subst h; ring
  --> h : ¬s = t  ⊢ (long)
  · rw [dl_ne h]; ring
theorem C6_eq (s t p q r u) : Y.C6 s t p q r u = dl s t * Y.g6 t s q p u r + Y.D6 s t q r p u := by
  rw [Sys.C6, Y.cc, Y.aa s t (v p)]; simp only [map_neg, Sys.g6, Sys.D6, SV_eq, Y.ga_eq]
  --> ⊢ dl s t * (S (v p)) (v r) * (Y.B (((Y.a s) (v q)) Y.Φ)) (((Y.a t) (v u)) Y.Φ) - -(Y.B (((Y.a t) (v r)) (((Y.a s) (v q)) Y.Φ))) (((Y.a t) (v u)) (((Y.a s) (v p)) Y.Φ)) = dl s t * ((Y.B (((Y.a t) (v q)) Y.Φ)) (((Y.a t) (v u)) Y.Φ) * (S (v p)) (v r)) + (Y.B (((Y.a t) (v r)) (((Y.a s) (v q)) Y.Φ))) (((Y.a t) (v u)) (((Y.a s) (v p)) Y.Φ))
  by_cases h : s = t
  --> h : s = t
  · subst h; /-> ⊢ dl s s * (S (v p)) (v r) * (Y.B (((Y.a s) (v q)) Y.Φ)) (((Y.a s) (v u)) Y.Φ) - -(Y.B (((Y.a s) (v r)) (((Y.a s) (v q)) Y.Φ))) (((Y.a s) (v u)) (((Y.a s) (v p)) Y.Φ)) = dl s s * ((Y.B (((Y.a s) (v q)) Y.Φ)) (((Y.a s) (v u)) Y.Φ) * (S (v p)) (v r)) + (Y.B (((Y.a s) (v r)) (((Y.a s) (v q)) Y.Φ))) (((Y.a s) (v u)) (((Y.a s) (v p)) Y.Φ)) -/ ring
  --> h : ¬s = t
  · rw [dl_ne h]; /-> ⊢ 0 * (S (v p)) (v r) * … - … = 0 * … + … -/ ring
theorem reservoir (hV : psd 30 fun p q => ((if p = q then 1 else 0 : ℕ) : ℝ) - SV p q) (L : O →ₗ[ℝ] H) {t n} (hn : ∀ f, Y.Num t n (L f)) {A} (hA : psd 30 A) :
    ∑ p ∈ range 30, ∑ q ∈ range 30, ∑ r ∈ range 30, ∑ u ∈ range 30, (if q = u then A p r else 0) * Y.B (Y.a t (v q) (L (v p))) (Y.a t (v u) (L (v r))) ≤
      n * bf (Y.B.compl₁₂ L L) 30 30 A v v := by
  simp only [SV_eq, Nat.cast_ite, Nat.cast_one, Nat.cast_zero] at hV
  --> hV : psd 30 fun p q => (if p = q then 1 else 0) - (S (v p)) (v q)
  have := bf_le (B := ∑ q ∈ range 30, Y.B.compl₁₂ (Y.a t (v q) ∘ₗ L) (Y.a t (v q) ∘ₗ L)) (C := n • Y.B.compl₁₂ L L)
    ⟨fun x y => by simpa using sc fun q => Y.pos.symm _ _, fun x => by simpa using snn fun _ _ => Y.pos.nn _⟩
    (fun x y => by simp [Y.pos.symm (L x)]) (fun x => by simpa using Y.bessel (hn x) hV) hA v
  --> this : bf (∑ q ∈ range 30, LinearMap.compl₁₂ Y.B ((Y.a t) (v q) ∘ₗ L) ((Y.a t) (v q) ∘ₗ L)) 30 30 A v v ≤ bf (n • LinearMap.compl₁₂ Y.B L L) 30 30 A v v
  refine le_of_eq_of_le (sc fun p => ?_) (this.trans_eq ?_)
  --> p : ℕ
  --> ⊢ … = ∑ b ∈ range 30, A p b * ((∑ q ∈ range 30, LinearMap.compl₁₂ Y.B ((Y.a t) (v q) ∘ₗ L) ((Y.a t) (v q) ∘ₗ L)) (v p)) (v b)
  · rw [sum_comm]; /-> ⊢ ∑ y ∈ range 30, ∑ x ∈ range 30, ∑ u ∈ range 30, (if x = u then A p y else 0) * (Y.B (((Y.a t) (v x)) (L (v p)))) (((Y.a t) (v u)) (L (v y))) = … -/ simp +contextual [mul_sum, -Finset.mem_range]
  --> ⊢ bf (n • LinearMap.compl₁₂ Y.B L L) 30 30 A v v = n * bf (LinearMap.compl₁₂ Y.B L L) 30 30 A v v
  · simp [bf, mul_sum, mul_left_comm]
theorem S6_one (Z : T6) (B : ℕ → BF O) : ∑ s ∈ range 2, ∑ t ∈ range 2, bf (B s) 30 30 (fun p r => ∑ q ∈ range 30, ∑ u ∈ range 30, Z s t p q r u * SV q u) v v =
    S6 fun s t p q r u => Z s t p q r u * SV q u * B s (v p) (v r) := by
  simp only [bf, sum_mul]; /-> ⊢ ∑ x ∈ range 2, ∑ t ∈ range 2, ∑ x_1 ∈ range 30, ∑ x_2 ∈ range 30, ∑ x_3 ∈ range 30, ∑ i ∈ range 30, Z x t x_1 x_3 x_2 i * SV x_3 i * ((B x) (v x_1)) (v x_2) = … -/ exact sc fun _ => sc fun _ => sc fun _ => sum_comm
theorem sdp_id (x) : (S6 fun s t p q r u => oW x s t (p * 30 + q) (r * 30 + u) * Y.D6 s t p q r u) +
    (S6 fun s t p q r u => (if q = u then yR x 0 s t p r else 0) * Y.D6 s t p q r u) =
    S6 (yW x * Y.D6) + S6 (yQ x * Y.Q6) + S6 (yG x * Y.G6) + S6 (yC x * Y.C6) -
    (S6 fun s t p q r u => yA x s t p q r u * SV q u * (S - Y.ga s) (v p) (v r)) - S6 fun s t p q r u => yB x t s q p u r * SV q u * Y.ga s (v p) (v r) := by
  simp only [S6_add, S6_sub]
  --> ⊢ (S6 fun s t p q r u => … + …) = S6 fun s t p q r u => (yW x * Y.D6) s t p q r u + (yQ x * Y.Q6) s t p q r u + (yG x * Y.G6) s t p q r u + (yC x * Y.C6) s t p q r u - … - …
  refine S6_eq (S6_ad (S6_ad (S6_ad (S6_ad (sw4 fun s t p q r u => yB x s t p q r u * Y.g6 t s q p u r).symm
    (sw3 fun s t p q r u => dl s t * yQ x s t p q r u * Y.k6 s t p q u r))
    (sw2 fun s t p q r u => dl s t * yG x s t p r q u * Y.k6 s t p q r u))
    (((sw1 fun s t p q r u => yG x s t p q r u * Y.D6 s t r q p u).trans (sw2 _)).trans (sw1 _)))
    ((sw2 fun s t p q r u => yC x s t r p q u * Y.D6 s t p q r u).trans (sw1 _))) fun s t p q r u => ?_
  --> s t p q r u : ℕ  ⊢ (long)
  simp only [Pi.add_apply, Pi.mul_apply, G6_eq, Q6_eq, C6_eq, yW, yB, yA, kdl_eq, Sys.k6, Sys.g6, LinearMap.sub_apply, SV_eq]; ring
theorem sdp_W (x) : S6 (yW3 x * Y.D6) = S6 (yW x * Y.D6) + S6 (yW x * Y.D6) := by
  rw [S6_add]
  --> ⊢ S6 (yW3 x * Y.D6) = S6 fun s t p q r u => (yW x * Y.D6) s t p q r u + (yW x * Y.D6) s t p q r u
  refine S6_eq (S6_ad (sw4 (yW x * Y.D6)).symm (sw3 fun s t p q r u => dl s t * yW2 x s t p q r u * Y.D6 s t p q r u)) fun s t p q r u => ?_
  --> s t p q r u : ℕ
  --> ⊢ (yW3 x * Y.D6 + (yW x * Y.D6 + fun s t p q r u => dl s t * yW2 x s t p q u r * Y.D6 s t p q u r)) s t p q r u = ((fun s t p q r u => …) + ((fun s t p q r u => (yW x * Y.D6) t s q p u r) + fun s t p q r u => dl s t * yW2 x s t p q r u * Y.D6 s t p q r u)) s t p q r u
  simp only [Pi.add_apply, Pi.mul_apply, yW3, yW1, kdl_eq, D6_sw Y s t p q r u]
  --> ⊢ (yW x s t p q r u + yW x t s q p u r + dl s t * (yW2 x s t p q r u + yW2 x s t p q u r)) * Y.D6 s t p q r u + (yW x s t p q r u * Y.D6 s t p q r u + …) = yW x s t p q r u * Y.D6 s t p q r u + yW x s t p q r u * Y.D6 s t p q r u + (yW x t s q p u r * Y.D6 s t p q r u + …)
  by_cases h : s = t
  --> h : s = t
  · subst h; simp only [Sys.D6, Y.aa s s (v u) (v r), map_neg]; ring
  --> h : ¬s = t
  · rw [dl_ne h]; /-> ⊢ (yW x s t p q r u + yW x t s q p u r + 0 * …) * Y.D6 s t p q r u + (yW x s t p q r u * Y.D6 s t p q r u + 0 * yW2 x s t p q u r * Y.D6 s t p q u r) = … + (yW x t s q p u r * Y.D6 s t p q r u + 0 * yW2 x s t p q r u * Y.D6 s t p q r u) -/ ring
theorem sdp (h : Sdp.Facts) (ho : Out.Facts) {x} (hx : x < 2) (hn : ∀ t < 2, Y.Num t (yn x t) Y.Φ) :
    ylow x ≤ -7 * oEP x + ∑ s ∈ range 2, (oc x s + bf (Y.ga s) 30 30 (oh x s) v v) +
    ∑ s ∈ range 2, ∑ t ∈ range 2, bf Y.B 900 900 (oW x s t) (Y.DD s t) (Y.DD s t) -
    ∑ s ∈ range 2, ∑ t ∈ range 2, ∑ j ∈ range 4, ohc x j s * Y.GD x j s t := by
  obtain ⟨hR, hh, hW, -⟩ := h
  --> hR : ∀ x < 2, ∀ e < 3, ∀ s < 2, ∀ t < 2, psd 30 fun p q => yR x e s t p q
  --> hh : ∀ x < 2, ∀ s < 2, psd 30 fun p q => yh x s p q
  --> hW : ∀ x < 2, ∀ s < 2, ∀ t < 2, psd 900 fun i j => yW3 x s t (i / 30) (i % 30) (j / 30) (j % 30)
  replace hR := hR x hx
  --> hR : ∀ e < 3, ∀ s < 2, ∀ t < 2, psd 30 fun p q => yR x e s t p q
  have e1 : ∑ s ∈ range 2, ∑ t ∈ range 2, bf Y.B 900 900 (oW x s t) (Y.DD s t) (Y.DD s t) =
      S6 fun s t p q r u => oW x s t (p * 30 + q) (r * 30 + u) * Y.D6 s t p q r u :=
    sc fun s => sc fun t => sdm2 fun P R p q r u => oW x s t P R * Y.D6 s t p q r u
  have pW : 0 ≤ S6 (yW3 x * Y.D6) := snn fun s hs => snn fun t ht =>
    (Y.pos.psd (hW x hx s hs t ht) (Y.DD s t)).trans_eq (sdm2 fun _ _ p q r u => yW3 x s t p q r u * Y.D6 s t p q r u)
  have pZ (b) (w : ℕ → ℕ → H) := ygr_pos Y (range 30 ×ˢ range 30) (fun i => 900 * b + (i.1 * 30 + i.2)) fun i => w i.1 i.2
  --> pZ : ∀ (b : ℕ) (w : ℕ → ℕ → H), 0 ≤ ∑ i ∈ range 30 ×ˢ range 30, ∑ j ∈ range 30 ×ˢ range 30, ygr (900 * b + (i.1 * 30 + i.2)) (900 * b + (j.1 * 30 + j.2)) * (Y.B (w i.1 i.2)) (w j.1 j.2)
  simp only [sum_product, ← yZ_eq] at pZ
  --> pZ : ∀ (b : ℕ) (w : ℕ → ℕ → H), 0 ≤ ∑ x ∈ range 30, ∑ x_1 ∈ range 30, ∑ x_2 ∈ range 30, ∑ x_3 ∈ range 30, yZ b (x * 30 + x_1) (x_2 * 30 + x_3) * (Y.B (w x x_1)) (w x_2 x_3)
  have pQ : 0 ≤ S6 (yQ x * Y.Q6) := snn fun s _ => snn fun t _ => pZ (8 * x + 2 * s + t) fun p q => Y.c t (v q) (Y.c s (v p) Y.Φ)
  have pG : 0 ≤ S6 fun s t p q r u => yZ (8 * x + 2 * s + t + 4) (p * 30 + q) (r * 30 + u) * Y.G6 s t p q r u :=
    snn fun s _ => snn fun t _ => pZ _ fun p q => Y.a t (v q) (Y.c s (v p) Y.Φ)
  have pC : 0 ≤ yC1 x 1800 1800 + ∑ s ∈ range 2, bf (Y.ga s) 30 30 (fun p r => yC1 x 1800 (s * 900 + p * 30 + r)) v v +
      ∑ s ∈ range 2, bf (Y.ga s) 30 30 (fun p r => yC1 x (s * 900 + p * 30 + r) 1800) v v + S6 (yC x * Y.C6) := by
    have := ygr_pos Y (insertNone (range 2 ×ˢ range 30 ×ˢ range 30)) (fun i => i.elim 1800 (fun i => i.1 * 900 + i.2.1 * 30 + i.2.2) + 1801 * (x + 8))
      fun i => i.elim Y.Φ fun i => Y.c i.1 (v i.2.1) (Y.a i.1 (v i.2.2) Y.Φ)
    --> this : 0 ≤ ∑ i ∈ insertNone (range 2 ×ˢ range 30 ×ˢ range 30), ∑ j ∈ insertNone (range 2 ×ˢ range 30 ×ˢ range 30), ygr ((i.elim 1800 fun i => i.1 * 900 + i.2.1 * 30 + i.2.2) + 1801 * (x + 8)) ((j.elim 1800 fun i => i.1 * 900 + i.2.1 * 30 + i.2.2) + 1801 * (x + 8)) * (Y.B (i.elim Y.Φ fun i => ((Y.c i.1) (v i.2.1)) (((Y.a i.1) (v i.2.2)) Y.Φ))) (j.elim Y.Φ fun i => ((Y.c i.1) (v i.2.1)) (((Y.a i.1) (v i.2.2)) Y.Φ))
    simp only [← yC1_eq, sum_insertNone, sum_product, Option.elim, Y.one, Y.pos.symm (Y.c _ _ _) Y.Φ, Y.adj' _ _ Y.Φ, sum_add_distrib] at this
    rw [S6_perm, S6] at this
    simp only [S6, Pi.mul_apply, yC, Sys.C6, bf, Y.ga_eq]; clear * - this; linarith
  have eG : S6 (yG x * Y.G6) = (S6 fun s t p q r u => yZ (8 * x + 2 * s + t + 4) (p * 30 + q) (r * 30 + u) * Y.G6 s t p q r u) -
      (S6 fun s t p q r u => (if q = u then yR x 1 s t p r else 0) * Y.G6 s t p q r u) +
      ∑ s ∈ range 2, ∑ t ∈ range 2, ∑ j ∈ range 4, ohc x j s * Y.GD x j s t := by
    simp only [S6, Pi.mul_apply, yG, add_mul, sub_mul, sum_add_distrib, sum_sub_distrib, add_right_inj]
    --> ⊢ ∑ x_1 ∈ range 2, ∑ x_2 ∈ range 2, ∑ x_3 ∈ range 30, ∑ x_4 ∈ range 30, ∑ x_5 ∈ range 30, ∑ x_6 ∈ range 30, (∑ j ∈ range 4, ohc x j x_1 * ow x j x_1 x_3 * ow x j x_1 x_5 * oDp j x_4 x_6) * Y.G6 x_1 x_2 x_3 x_4 x_5 x_6 = …
    refine sc fun s => sc fun t => ?_
    --> s t : ℕ
    --> ⊢ ∑ x_1 ∈ range 30, ∑ x_2 ∈ range 30, ∑ x_3 ∈ range 30, ∑ x_4 ∈ range 30, (∑ j ∈ range 4, ohc x j s * ow x j s x_1 * ow x j s x_3 * oDp j x_2 x_4) * Y.G6 s t x_1 x_2 x_3 x_4 = …
    simp only [sum_mul]; rw [S5_perm]
    --> ⊢ ∑ j ∈ range 4, ∑ p ∈ range 30, ∑ q ∈ range 30, ∑ r ∈ range 30, ∑ u ∈ range 30, ohc x j s * ow x j s p * ow x j s r * oDp j q u * Y.G6 s t p q r u = …
    refine sc fun j => ?_
    --> j : ℕ  ⊢ … = ohc x j s * Y.GD x j s t
    simp only [Sys.GD, bf, wv, lc, map_sum, map_smul, LinearMap.sum_apply, LinearMap.smul_apply, smul_eq_mul, mul_sum]
    --> ⊢ … = ∑ x_1 ∈ range 30, ∑ x_2 ∈ range 30, ∑ x_3 ∈ range 30, ∑ i ∈ range 30, ohc x j s * (oDp j x_1 x_2 * (ow x j s x_3 * (ow x j s i * (Y.B (((Y.a t) (v x_1)) (((Y.c s) (v i)) Y.Φ))) (((Y.a t) (v x_2)) (((Y.c s) (v x_3)) Y.Φ)))))
    rw [sum_comm]; refine sc fun q => ?_
    --> q : ℕ
    --> ⊢ ∑ x_1 ∈ range 30, ∑ r ∈ range 30, ∑ u ∈ range 30, ohc x j s * ow x j s x_1 * ow x j s r * oDp j q u * Y.G6 s t x_1 q r u = ∑ x_1 ∈ range 30, ∑ x_2 ∈ range 30, ∑ i ∈ range 30, ohc x j s * (oDp j q x_1 * (ow x j s x_2 * (ow x j s i * (Y.B (((Y.a t) (v q)) (((Y.c s) (v i)) Y.Φ))) (((Y.a t) (v x_1)) (((Y.c s) (v x_2)) Y.Φ)))))
    rw [sum_comm_cycle]; refine sc fun u => ?_
    --> u : ℕ
    --> ⊢ ∑ x_1 ∈ range 30, ∑ y ∈ range 30, ohc x j s * ow x j s x_1 * ow x j s y * oDp j q u * Y.G6 s t x_1 q y u = ∑ x_1 ∈ range 30, ∑ i ∈ range 30, ohc x j s * (oDp j q u * (ow x j s x_1 * (ow x j s i * … (((Y.a t) (v u)) (((Y.c s) (v x_1)) Y.Φ)))))
    rw [sum_comm]; /-> ⊢ ∑ y ∈ range 30, ∑ x_1 ∈ range 30, … = … -/ exact sc fun r => sc fun p => by rw [Sys.G6]; /-> r p : ℕ  ⊢ ohc x j s * ow x j s p * ow x j s r * oDp j q u * (Y.B (((Y.a t) (v q)) (((Y.c s) (v p)) Y.Φ))) (((Y.a t) (v u)) (((Y.c s) (v r)) Y.Φ)) = ohc x j s * (oDp j q u * (ow x j s r * (ow x j s p * (Y.B (((Y.a t) (v q)) (((Y.c s) (v p)) Y.Φ))) (((Y.a t) (v u)) (((Y.c s) (v r)) Y.Φ))))) -/ ring
  have et (s) : Y.B.compl₁₂ ((Y.c s).flip Y.Φ) ((Y.c s).flip Y.Φ) = S - Y.ga s := LinearMap.ext₂ (Y.et s)
  have pB : (S6 fun s t p q r u => (if q = u then yR x 0 s t p r else 0) * Y.D6 s t p q r u) ≤
      ∑ s ∈ range 2, ∑ t ∈ range 2, (yn x t - dl s t) * bf (Y.ga s) 30 30 (yR x 0 s t) v v :=
    sle fun s hs => sle fun t ht => reservoir Y ho.1 ((Y.a s).flip Y.Φ) (fun f => Y.num_a s f (hn t ht)) (hR 0 (by decide) s hs t ht)
  have pE : (S6 fun s t p q r u => (if q = u then yR x 1 s t p r else 0) * Y.G6 s t p q r u) ≤
      ∑ s ∈ range 2, ∑ t ∈ range 2, (yn x t + dl s t) * bf (S - Y.ga s) 30 30 (yR x 1 s t) v v :=
    sle fun s hs => sle fun t ht => et s ▸ reservoir Y ho.1 ((Y.c s).flip Y.Φ) (fun f => Y.num_c s f (hn t ht)) (hR 1 (by decide) s hs t ht)
  have ph : 0 ≤ ∑ s ∈ range 2, ∑ t ∈ range 2, bf (S - Y.ga s) 30 30 (yR x 2 s t) v v :=
    snn fun s hs => snn fun t ht => et s ▸ (Y.pos.comp _).psd (hR 2 (by decide) s hs t ht) v
  have pg := snn fun s hs => (Y.pos_ga s).psd (hh x hx s hs) v
  --> pg : 0 ≤ ∑ i ∈ range 2, bf (Y.ga i) 30 30 (fun p q => yh x i p q) v v
  have ee : ∑ s ∈ range 2, bf (Y.ga s) 30 30 (ye x s) v v = ∑ s ∈ range 2, ∑ p ∈ range 30, ∑ r ∈ range 30, ye x s p r * SV p r -
      ∑ s ∈ range 2, bf (S - Y.ga s) 30 30 (ye x s) v v := by
    simp only [bf, LinearMap.sub_apply, SV_eq, mul_sub, sum_sub_distrib, sub_sub_cancel]
  conv at ee => rhs; rhs; unfold ye
  --> ee : … = … - ∑ s ∈ range 2, bf (S - Y.ga s) 30 30 (fun p r => ∑ t ∈ range 2, (∑ q ∈ range 30, ∑ u ∈ range 30, yA x s t p q r u * SV q u + (yn x t + kdl s t) * yR x 1 s t p r + yR x 2 s t p r)) v v
  simp only [yh, bf_sub, bf_add, bf_sum (k := 2), bf_mul, sum_add_distrib, sum_sub_distrib, kdl_eq] at pg ee
  --> ee : … = … - (∑ x_1 ∈ range 2, ∑ r ∈ range 2, bf (S - Y.ga x_1) 30 30 (fun a b => ∑ q ∈ range 30, ∑ u ∈ range 30, yA x x_1 r a q b u * SV q u) v v + ∑ x_1 ∈ range 2, ∑ x_2 ∈ range 2, (yn x x_2 + dl x_1 x_2) * bf (S - Y.ga x_1) 30 30 (yR x 1 x_1 x_2) v v + ∑ x_1 ∈ range 2, ∑ r ∈ range 2, bf (S - Y.ga x_1) 30 30 (yR x 2 x_1 r) v v)
  simp only [ylow, sum_add_distrib, sum_sub_distrib]
  --> ⊢ -7 * oEP x - yC1 x 1800 1800 + (∑ x_1 ∈ range 2, oc x x_1 - ∑ x_1 ∈ range 2, ∑ p ∈ range 30, ∑ r ∈ range 30, ye x x_1 p r * SV p r) ≤ -7 * oEP x + (∑ x_1 ∈ range 2, oc x x_1 + ∑ x_1 ∈ range 2, bf (Y.ga x_1) 30 30 (oh x x_1) v v) + … - …
  linarith [sdp_id Y x, sdp_W Y x, S6_one (yA x) fun s => S - Y.ga s, S6_one (fun s t p q r u => yB x t s q p u r) Y.ga]
end G
end
end

-- Module Up
def Up.Facts : Prop :=
  ((64 : ℕ) ≤ (Numerics.«un»)) ∧
  (∀ «a» : ℕ, «a» < (Numerics.«un») → (∀ «b» : ℕ, «b» < (Numerics.«un») → (((Numerics.«uix» «a» «b») < Numerics.«unP») ∧ ((((Numerics.«upa» (Numerics.«uix» «a» «b»)) = «a») ∧ ((Numerics.«upb» (Numerics.«uix» «a» «b»)) = «b»)) ∨ … (the rest restates the numerics in Lean)
section
noncomputable section
namespace G
open Finset QM Real Numerics MeasureTheory QM.CI
theorem ipair4 (a b c d : O) : Integrable (fun z : Space × Space => a.f z.1 * b.f z.1 * (c.f z.2 * d.f z.2) / ‖z.1 - z.2‖) (volume.prod volume) := by
  simpa only [one_div_mul_eq_div] using HermiteGaussian.integrable_pair (K := fun x => 1 / ‖x‖) (ρ := fun x => a.f x * b.f x)
    (σ := fun x => c.f x * d.f x) (by fun_prop) (by fun_prop) (by fun_prop)
def EB (c d : O) : BF O := mkB (fun a b => ∫ y, ∫ z, a.f y * b.f y * (c.f z * d.f z) / ‖y - z‖)
  (fun a b => by simp only [mul_comm (a.f _)])
  (fun a b y => by
    --> ⊢ ∫ (y_1 : Space) (z : Space), (a + b).f y_1 * y.f y_1 * (c.f z * d.f z) / ‖y_1 - z‖ = (∫ (y_1 : Space) (z : Space), a.f y_1 * y.f y_1 * (c.f z * d.f z) / ‖y_1 - z‖) + ∫ (y_1 : Space) (z : Space), b.f y_1 * y.f y_1 * (c.f z * d.f z) / ‖y_1 - z‖
    rw [← integral_integral_add (ipair4 a y c d) (ipair4 b y c d)]; /-> ⊢ … = ∫ (x : Space) (y_1 : Space), a.f (x, y_1).1 * y.f (x, y_1).1 * (c.f (x, y_1).2 * d.f (x, y_1).2) / ‖(x, y_1).1 - (x, y_1).2‖ + b.f (x, y_1).1 * y.f (x, y_1).1 * (c.f (x, y_1).2 * d.f (x, y_1).2) / ‖(x, y_1).1 - (x, y_1).2‖ -/ simp only [O.add_f, add_mul, add_div])
  (fun t a b => by simp only [O.smul_f, ← integral_const_mul, mul_assoc, mul_div_assoc])
theorem EB_eq (a b c d) : EB c d a b = ∫ y, ∫ z, a.f y * b.f y * (c.f z * d.f z) / ‖y - z‖ := rfl
theorem EB_s (a b c d) : EB c d a b = EB c d b a := by simp only [EB_eq, mul_comm (a.f _)]
theorem EB_t (a b c d) : EB c d a b = EB a b c d :=
  (posKernel_coulomb fun u : O × O => (by fun_prop : Rapid fun y => u.1.f y * u.2.f y)).symm (a, b) (c, d)
theorem EB_u (a b c d) : EB c d a b = EB d c a b := by rw [EB_t, EB_s, EB_t]
theorem uE_eq (a b c d) : uE a b c d = EB (z c) (z d) (z a) (z b) := by
  have := cl_pair (P := pt (pc a b)) (Q := pt (pc c d)) (pw_pos a b) (pw_pos c d) (K := fun x => 1 / ‖x‖) (by fun_prop) (mS a b) (mS c d)
  --> this : ∫ (x : Space) (y : Space), mS a b * cl (pw a b) (pt (pc a b)) x * (mS c d * cl (pw c d) (pt (pc c d)) y) * (1 / ‖x - y‖) = mS a b * mS c d * ∫ (x : Space), 1 / ‖x - pt (pc c d)‖ * cl (pw a b + pw c d) (pt (pc a b)) x
  simp only [cl_coul (add_pos (pw_pos a b) (pw_pos c d)), ← zz, pt_sq] at this
  --> this : ∫ (x : Space) (y : Space), (z a).f x * (z b).f x * ((z c).f y * (z d).f y) * (1 / ‖x - y‖) = mS a b * mS c d * coul (pw a b + pw c d) ((pc a b 0 - pc c d 0) ^ 2 + (pc a b 1 - pc c d 1) ^ 2 + (pc a b 2 - pc c d 2) ^ 2)
  rw [uE, ← this, EB_eq]; /-> ⊢ ∫ (x : Space) (y : Space), (z a).f x * (z b).f x * ((z c).f y * (z d).f y) * (1 / ‖x - y‖) = ∫ (y : Space) (z : Space), (G.z a).f y * (G.z b).f y * ((G.z c).f z * (G.z d).f z) / ‖y - z‖ -/ simp only [mul_one_div]
attribute [irreducible] EB
def HU : BF O := T - ∑ A ∈ range 4, chg A • VA A
theorem HU_eq (u v) : HU u v = T u v - ∑ A ∈ range 4, chg A * VA A u v := by simp [HU]
theorem form_HU (u v : O) : form₁ (fun y => -(nuclei.map fun n => n.1 / ‖y - n.2‖).sum) u.f v.f = HU u v := by
  have e : nuclei = [(chg 0, pt (nuc 0)), (chg 1, pt (nuc 1)), (chg 2, pt (nuc 2)), (chg 3, pt (nuc 3))] := by
    norm_num [nuclei, chg, pt, nuc]
  have e' (y : Space) : (nuclei.map fun n => n.1 / ‖y - n.2‖).sum = ∑ A ∈ range 4, chg A * (1 / ‖y - pt (nuc A)‖) := by
    simp [e, sum_range_succ]; ring
  simp only [e']
  --> ⊢ form₁ (fun y => -∑ A ∈ range 4, chg A * (1 / ‖y - pt (nuc A)‖)) u.f v.f = (HU u) v
  have a := u.tr; have b := v.tr
  --> a : Trial u.f;  b : Trial v.f
  rw [form_T (by fun_prop), HU_eq, sub_eq_add_neg, add_right_inj]
  --> ⊢ ∫ (x : Space), (-∑ A ∈ range 4, chg A * (1 / ‖x - pt (nuc A)‖)) * (u.f x * v.f x) = -∑ A ∈ range 4, chg A * ((VA A) u) v
  simp only [VA, wf_eq]
  --> ⊢ … = -∑ A ∈ range 4, chg A * ∫ (x : Space), 1 / ‖x - pt (nuc A)‖ * (u.f x * v.f x)
  generalize u.f = u at *; generalize v.f = v at *
  --> u : Space → ℝ;  a : Trial u;  v : Space → ℝ;  b : Trial v
  --> ⊢ ∫ (x : Space), … * (u x * v x) = -∑ A ∈ range 4, chg A * ∫ (x : Space), 1 / ‖x - pt (nuc A)‖ * (u x * v x)
  simp only [neg_mul, integral_neg, sum_mul, mul_assoc (chg _), ← integral_const_mul]
  --> ⊢ -∫ (a : Space), ∑ x ∈ range 4, chg x * (1 / ‖a - pt (nuc x)‖ * (u a * v a)) = -∑ x ∈ range 4, ∫ (a : Space), chg x * (1 / ‖a - pt (nuc x)‖ * (u a * v a))
  rw [integral_finsetSum _ fun A _ => by fun_prop]
def ub (a : ℕ) : O := ∑ i ∈ range (uln a), z (uof a + i)
def uO (p : ℕ) : O := lc un (uU p) ub
theorem ub_eq (B : BF O) (a b) : ∑ j ∈ range (uln b), ∑ i ∈ range (uln a), B (z (uof a + i)) (z (uof b + j)) = B (ub a) (ub b) := by
  simp only [ub, map_sum, LinearMap.sum_apply]
theorem uH2_eq (p q) : uH2 p q = HU (uO p) (uO q) := by
  have a (a b) : uT a b = T (z a) (z b) := mT_eq a b
  have b (A a b) : uV A a b = VA A (z a) (z b) := mV_eq A a b
  simp only [uH2, uH1, uH, a, b, ← HU_eq, ub_eq, lc_l, lc_r, uO]
theorem uE2_eq (a b c d) : uE2 a b c d = EB (ub c) (ub d) (ub a) (ub b) := by
  simp only [uE2, uE1, uE_eq, ub_eq]; /-> ⊢ ∑ x ∈ range (uln b), ∑ i ∈ range (uln a), ((EB (z (uof a + i)) (z (uof b + x))) (ub c)) (ub d) = ((EB (ub c) (ub d)) (ub a)) (ub b) -/ simp only [EB_t (ub c) (ub d), ub_eq]
theorem uT6_eq (h : Up.Facts) {p q r s} (hp : p < 64) (hq : q < 64) (hr : r < 64) (hs : s < 64) :
    uT6 (uix p q) (uix r s) = EB (uO r) (uO s) (uO p) (uO q) := by
  obtain ⟨n, ix, -⟩ := h
  --> n : 64 ≤ un
  --> ix : ∀ a < un, ∀ b < un, uix a b < unP ∧ (upa (uix a b) = a ∧ upb (uix a b) = b ∨ upa (uix a b) = b ∧ upb (uix a b) = a)
  have I (v : ℕ → O) (c d) {a b} (ha : a < un) (hb : b < un) : EB c d (v (upa (uix a b))) (v (upb (uix a b))) = EB c d (v a) (v b) := by
    rcases (ix a ha b hb).2 with e | e <;> rw [e.1, e.2]; /-> e : upa (uix a b) = b ∧ upb (uix a b) = a  ⊢ ((EB c d) (v b)) (v a) = ((EB c d) (v a)) (v b) -/ exact EB_s ..
  have e4 (Q) {a b} (ha : a < un) (hb : b < un) : uE4 Q b a = EB (ub (upa Q)) (ub (upb Q)) (ub a) (ub b) := by
    rw [← I ub _ _ ha hb]; unfold uE4 uE3; /-> ⊢ (if Q ≤ uix a b then if Q ≤ uix a b then uE2 (upa (uix a b)) (upb (uix a b)) (upa Q) (upb Q) else 0 else if uix a b ≤ Q then uE2 (upa Q) (upb Q) (upa (uix a b)) (upb (uix a b)) else 0) = ((EB (ub (upa Q)) (ub (upb Q))) (ub (upa (uix a b)))) (ub (upb (uix a b))) -/ exact tri (uE2_eq ..) ((uE2_eq ..).trans (EB_t ..))
  have t1 (Q p) {b} (hb : b < un) : uT1 Q p b = EB (ub (upa Q)) (ub (upb Q)) (uO p) (ub b) := by
    rw [uT1, uO, ← lc_l]; /-> ⊢ ∑ a ∈ range un, uU p a * uE4 Q b a = ∑ i ∈ range un, uU p i * ((EB (ub (upa Q)) (ub (upb Q))) (ub i)) (ub b) -/ exact sc' fun a ha => by rw [e4 Q ha hb]
  have t2 (Q R) : uT2 Q R = EB (uO (upa R)) (uO (upb R)) (ub (upa Q)) (ub (upb Q)) := by
    rw [EB_t, uT2, uO.eq_1 (upb R), ← lc_r]; /-> ⊢ ∑ b ∈ range un, uU (upb R) b * uT1 Q (upa R) b = ∑ i ∈ range un, uU (upb R) i * ((EB (ub (upa Q)) (ub (upb Q))) (uO (upa R))) (ub i) -/ exact sc' fun a ha => by rw [t1 _ _ ha]
  have t5 (R P) (le : upb P ≤ upb R) : uT5 R P = EB (uO (upa R)) (uO (upb R)) (uO (upa P)) (uO (upb P)) := by
    simp only [uT5, uT4, if_pos le, uT3, t2]
    --> ⊢ ∑ x ∈ range un, uU (upa P) x * ∑ x_1 ∈ range un, uU (upb P) x_1 * ((EB (uO (upa R)) (uO (upb R))) (ub (upa (uix x_1 x)))) (ub (upb (uix x_1 x))) = …
    rw [EB_s, uO.eq_1 (upa P), ← lc_r]; refine sc' fun b hb => congrArg _ ?_
    --> b : ℕ;  hb : b < un
    --> ⊢ ∑ x ∈ range un, uU (upb P) x * ((EB (uO (upa R)) (uO (upb R))) (ub (upa (uix x b)))) (ub (upb (uix x b))) = ((EB (uO (upa R)) (uO (upb R))) (uO (upb P))) (ub b)
    rw [uO.eq_1 (upb P), ← lc_l]; /-> ⊢ … = ∑ i ∈ range un, uU (upb P) i * ((EB (uO (upa R)) (uO (upb R))) (ub i)) (ub b) -/ exact sc' fun a ha => by rw [I ub _ _ ha hb]
  rw [EB_t, ← I uO _ _ (hr.trans_le n) (hs.trans_le n), EB_t, ← I uO _ _ (hp.trans_le n) (hq.trans_le n), uT6]
  --> ⊢ (if upb (uix r s) ≤ upb (uix p q) then uT5 (uix p q) (uix r s) else uT5 (uix r s) (uix p q)) = ((EB (uO (upa (uix r s))) (uO (upb (uix r s)))) (uO (upa (uix p q)))) (uO (upb (uix p q)))
  split_ifs with c
  --> c : upb (uix r s) ≤ upb (uix p q)  ⊢ uT5 (uix p q) (uix r s) = …
  · rw [t5 _ _ c, EB_t]
  --> c : ¬upb (uix r s) ≤ upb (uix p q)  ⊢ uT5 (uix r s) (uix p q) = …
  · exact t5 _ _ (by omega)
theorem lc_f (n c) (v : ℕ → O) : (lc n c v).f = fun y => ∑ i ∈ range n, c i * (v i).f y := by
  unfold lc
  --> ⊢ (∑ i ∈ range n, c i • v i).f = fun y => ∑ i ∈ range n, c i * (v i).f y
  induction n with
  --> ⊢ (∑ i ∈ range 0, c i • v i).f = fun y => ∑ i ∈ range 0, c i * (v i).f y
  | zero => rfl
  --> ih : (∑ i ∈ range n, c i • v i).f = fun y => ∑ i ∈ range n, c i * (v i).f y
  --> ⊢ (∑ i ∈ range (n + 1), c i • v i).f = fun y => ∑ i ∈ range (n + 1), c i * (v i).f y
  | succ n ih => simp only [sum_range_succ, O.add_f, ih, O.smul_f]
theorem uo_orb (h : Up.Facts) : SpinOrbitals 128 (· / 64) fun p => (uO (p % 64)).f := by
  have := orbitals_of_gramSchmidt (M := un) (n := 64) (b := fun a => (ub a).f) (U := uU) (fun a _ => (ub a).tr) uS uC uW
    (fun p _ q _ => by simp only [uS, mS_eq, ub_eq]; rw [S_eq]) (fun j _ i _ => by rw [uW]; simp only [uSC]) (fun i p => by rw [uU]) h.2.2.1
  --> this : Orbitals 64 (combine un (fun a => (ub a).f) uU)
  refine ⟨fun p _ => O.tr _, fun p _ q _ (e : p / 64 = q / 64) => ?_⟩
  --> p : ℕ;  x✝¹ : p < 128;  q : ℕ;  x✝ : q < 128;  e : p / 64 = q / 64
  --> ⊢ ∫ (y : Space), (uO (p % 64)).f y * (uO (q % 64)).f y = if p = q then 1 else 0
  simp only [uO, lc_f]
  --> ⊢ ∫ (y : Space), (∑ i ∈ range un, uU (p % 64) i * (ub i).f y) * ∑ i ∈ range un, uU (q % 64) i * (ub i).f y = if p = q then 1 else 0
  exact (this.overlap _ (Nat.mod_lt p (by simp)) _ (Nat.mod_lt q (by simp))).trans (if_congr (by omega) rfl rfl)
def kt (n : ℕ) (a : ℕ → ℕ) : Vec := ket fun i : Fin n => a i
def Srt (M n : ℕ) (a : ℕ → ℕ) : Prop := ∀ i < n, a i < M ∧ ∀ j < i, a j < a i
section
variable {M n : ℕ} {a e : ℕ → ℕ}
theorem ud_lt {j i} (h : i < n) : ud j i < n + 1 := by unfold ud; split_ifs <;> omega
theorem Srt.del (h : Srt M (n + 1) a) (j) : Srt M n fun i => a (ud j i) := fun i hi =>
  ⟨(h _ (ud_lt hi)).1, fun k hk => (h _ (ud_lt hi)).2 _ (by unfold ud; split_ifs <;> omega)⟩
theorem ud_val (j : Fin (n + 1)) (i : Fin n) : (j.succAbove i).val = ud j i := by
  simp [Fin.succAbove, ud, Fin.lt_def, apply_ite Fin.val]
theorem sum_ud {j} (h : j < n + 1) (f : ℕ → ℕ) : ∑ i ∈ range (n + 1), f i = f j + ∑ i ∈ range n, f (ud j i) := by
  simp only [sum_range, Fin.sum_univ_succAbove _ ⟨j, h⟩, ud_val]
theorem dot_kt (ha : Srt M n a) (he : Srt M n e) : dot M (kt n a) (kt n e) = if ∀ i < n, a i = e i then 1 else 0 := by
  have sm {a} (h : Srt M n a) : StrictMono fun i : Fin n => a i := fun i j l => (h j j.2).2 i l
  rw [kt, kt, dot_ket fun i => (ha i i.2).1]
  --> ⊢ (agree (fun i => a ↑i) fun i => e ↑i).det = if ∀ i < n, a i = e i then 1 else 0
  split_ifs with c
  --> c : ∀ i < n, a i = e i  ⊢ (agree (fun i => a ↑i) fun i => e ↑i).det = 1
  · convert Matrix.det_one (n := Fin n) (R := ℝ); ext i k
    --> i k : Fin n  ⊢ agree (fun i => a ↑i) (fun i => e ↑i) i k = 1 i k
    simp only [agree, Matrix.of_apply, c i i.2, Matrix.one_apply]; /-> ⊢ (if e ↑i = e ↑k then 1 else 0) = if i = k then 1 else 0 -/ exact if_congr (sm he).injective.eq_iff rfl rfl
  --> c : ¬∀ i < n, a i = e i  ⊢ (agree (fun i => a ↑i) fun i => e ↑i).det = 0
  by_contra d
  --> d : ¬(agree (fun i => a ↑i) fun i => e ↑i).det = 0  ⊢ False
  refine c fun i hi => congrFun (((sm ha).range_inj (sm he)).1 (Set.Subset.antisymm ?_ ?_)) ⟨i, hi⟩ <;>
    rintro _ ⟨i, rfl⟩ <;> by_contra m <;> apply d
  --> hi : i✝ < n;  i : Fin n;  m : (fun i => a ↑i) i ∉ Set.range fun i => e ↑i
  --> ⊢ (agree (fun i => a ↑i) fun i => e ↑i).det = 0
  · exact Matrix.det_eq_zero_of_row_eq_zero i fun k => if_neg fun q => m ⟨k, q.symm⟩
  --> hi : i✝ < n;  i : Fin n;  m : (fun i => e ↑i) i ∉ Set.range fun i => a ↑i
  --> ⊢ (agree (fun i => a ↑i) fun i => e ↑i).det = 0
  · exact Matrix.det_eq_zero_of_column_eq_zero i fun k => if_neg fun q => m ⟨k, q⟩
theorem ann_kt (ha : Srt M (n + 1) a) (F : ℕ → Vec →ₗ[ℝ] ℝ) :
    ∑ p ∈ range M, F p (ann p (kt (n + 1) a)) = ∑ j ∈ range (n + 1), (-1) ^ j * F (a j) (kt n fun i => a (ud j i)) := by
  simp only [kt, ann_ket, map_sum]
  rw [sum_comm, sum_range]; refine sum_congr rfl fun j _ => ?_
  simp [apply_ite (F _), (ha j j.2).1, Function.comp_def, ud_val]
def AB (M : ℕ) (F : ℕ → ℕ → BF Vec) : BF Vec := ∑ p ∈ range M, ∑ q ∈ range M, (F p q).compl₁₂ (ann p) (ann q)
theorem AB_eq (F u v) : AB M F u v = ∑ p ∈ range M, ∑ q ∈ range M, F p q (ann p u) (ann q v) := by simp [AB]
theorem AB_kt (ha : Srt M (n + 1) a) (he : Srt M (n + 1) e) (F) : AB M F (kt (n + 1) a) (kt (n + 1) e) =
    ∑ j ∈ range (n + 1), ∑ l ∈ range (n + 1), usg (j + l) * F (a j) (e l) (kt n fun i => a (ud j i)) (kt n fun i => e (ud l i)) := by
  rw [AB_eq, sum_comm]
  --> ⊢ ∑ y ∈ range M, ∑ x ∈ range M, ((F x y) ((ann x) (kt (n + 1) a))) ((ann y) (kt (n + 1) e)) = …
  refine (sc fun q => ann_kt ha fun p => (F p q).flip (ann q (kt (n + 1) e))).trans ?_
  --> ⊢ ∑ i ∈ range M, ∑ j ∈ range (n + 1), (-1) ^ j * ((LinearMap.flip (F (a j) i)) ((ann i) (kt (n + 1) e))) (kt n fun i => a (ud j i)) = …
  rw [sum_comm]; refine sc fun j => ?_
  --> j : ℕ
  --> ⊢ ∑ x ∈ range M, (-1) ^ j * ((LinearMap.flip (F (a j) x)) ((ann x) (kt (n + 1) e))) (kt n fun i => a (ud j i)) = …
  simp only [usg, pow_add, mul_assoc, ← mul_sum]
  --> ⊢ (-1) ^ j * ∑ i ∈ range M, ((LinearMap.flip (F (a j) i)) ((ann i) (kt (n + 1) e))) (kt n fun i => a (ud j i)) = (-1) ^ j * ∑ i ∈ range (n + 1), (-1) ^ i * ((F (a j) (e i)) (kt n fun i => a (ud j i))) (kt n fun i_1 => e (ud i i_1))
  exact congrArg _ (ann_kt he fun q => F (a j) q _)
def EL (M : ℕ) (c : ℝ) (h : ℕ → ℕ → ℝ) (g : ℕ → ℕ → ℕ → ℕ → ℝ) : BF Vec :=
  c • dot M + AB M (fun p q => h p q • dot M) + (2⁻¹ : ℝ) • AB M fun p q => AB M fun r s => g p q r s • dot M
theorem EL_eq (c h g u v) : EL M c h g u v = c * dot M u v + ∑ p ∈ range M, ∑ q ∈ range M, h p q * dot M (ann p u) (ann q v) +
    (∑ p ∈ range M, ∑ q ∈ range M, ∑ r ∈ range M, ∑ s ∈ range M, g p q r s * dot M (ann r (ann p u)) (ann s (ann q v))) / 2 := by
  simp only [EL, LinearMap.add_apply, LinearMap.smul_apply, AB_eq, smul_eq_mul, div_eq_inv_mul]
theorem EL_symm {c h g} (a : ∀ p q, h p q = h q p) (b : ∀ p q r s, g p q r s = g q p s r) (u v) : EL M c h g u v = EL M c h g v u := by
  rw [EL_eq, EL_eq]; refine congrArg₂ _ (congrArg₂ _ ?_ ?_) (congrArg (· / (2 : ℝ)) ?_)
  --> ⊢ c * ((dot M) u) v = c * ((dot M) v) u
  · rw [dot_comm]
  --> ⊢ ∑ p ∈ range M, ∑ q ∈ range M, h p q * ((dot M) ((ann p) u)) ((ann q) v) = ∑ p ∈ range M, ∑ q ∈ range M, h p q * ((dot M) ((ann p) v)) ((ann q) u)
  · rw [sum_comm]; /-> ⊢ ∑ y ∈ range M, ∑ x ∈ range M, h x y * ((dot M) ((ann x) u)) ((ann y) v) = … -/ exact sc fun p => sc fun q => by rw [a, dot_comm]
  --> ⊢ ∑ p ∈ range M, ∑ q ∈ range M, ∑ r ∈ range M, ∑ s ∈ range M, g p q r s * ((dot M) ((ann r) ((ann p) u))) ((ann s) ((ann q) v)) = ∑ p ∈ range M, ∑ q ∈ range M, ∑ r ∈ range M, ∑ s ∈ range M, g p q r s * ((dot M) ((ann r) ((ann p) v))) ((ann s) ((ann q) u))
  · rw [sum_comm]; refine sc fun p => sc fun q => ?_
    --> p q : ℕ
    --> ⊢ ∑ r ∈ range M, ∑ s ∈ range M, g q p r s * ((dot M) ((ann r) ((ann q) u))) ((ann s) ((ann p) v)) = …
    rw [sum_comm]; /-> ⊢ ∑ y ∈ range M, ∑ x ∈ range M, g q p x y * ((dot M) ((ann x) ((ann q) u))) ((ann y) ((ann p) v)) = … -/ exact sc fun r => sc fun s => by rw [b, dot_comm]
end
section
variable {x a e j k l o M : ℕ}
theorem fa5 (P : ℕ → Prop) : P 0 ∧ P 1 ∧ P 2 ∧ P 3 ∧ P 4 ↔ ∀ i < 5, P i :=
  ⟨fun ⟨_, _, _, _, _⟩ i h => by interval_cases i <;> assumption, fun h => by refine ⟨?_, ?_, ?_, ?_, ?_⟩ <;> exact h _ (by norm_num)⟩
theorem fa6 (P : ℕ → Prop) : P 0 ∧ P 1 ∧ P 2 ∧ P 3 ∧ P 4 ∧ P 5 ↔ ∀ i < 6, P i :=
  ⟨fun ⟨_, _, _, _, _, _⟩ i h => by interval_cases i <;> assumption, fun h => by refine ⟨?_, ?_, ?_, ?_, ?_, ?_⟩ <;> exact h _ (by norm_num)⟩
theorem fa7 (P : ℕ → Prop) : P 0 ∧ P 1 ∧ P 2 ∧ P 3 ∧ P 4 ∧ P 5 ∧ P 6 ↔ ∀ i < 7, P i := …  -- left out, as it's much like another proof
theorem ums_e (x p e : ℕ) : ums x p e = if ∀ i : ℕ, i < 7 → p ≠ uD x e i then 1 else 0 := by
  unfold ums; /-> ⊢ (if p ≠ uD x e 0 ∧ p ≠ uD x e 1 ∧ p ≠ uD x e 2 ∧ p ≠ uD x e 3 ∧ p ≠ uD x e 4 ∧ p ≠ uD x e 5 ∧ p ≠ uD x e 6 then 1 else 0) = … -/ exact if_congr (fa7 fun i => p ≠ uD x e i) rfl rfl
theorem ue0_e (x a e : ℕ) : ue0 x a e = ((if ∀ i : ℕ, i < 7 → uD x a i = uD x e i then 1 else 0 : ℕ) : ℝ) := by
  unfold ue0; /-> ⊢ ↑(if uD x a 0 = uD x e 0 ∧ uD x a 1 = uD x e 1 ∧ uD x a 2 = uD x e 2 ∧ uD x a 3 = uD x e 3 ∧ uD x a 4 = uD x e 4 ∧ uD x a 5 = uD x e 5 ∧ uD x a 6 = uD x e 6 then 1 else 0) = … -/ exact congrArg Nat.cast (if_congr (fa7 fun i => uD x a i = uD x e i) rfl rfl)
theorem ue1_e (w x a e) : ue1 w x a e = ∑ j ∈ range 7, ∑ l ∈ range 7,
    if ∀ i < 6, uD x a (ud j i) = uD x e (ud l i) then usg (j + l) * uh w (uD x a j) (uD x e l) else 0 := by
  unfold ue1; /-> ⊢ (∑ j ∈ range 7, ∑ l ∈ range 7, if uD x a (ud j 0) = uD x e (ud l 0) ∧ uD x a (ud j 1) = uD x e (ud l 1) ∧ uD x a (ud j 2) = uD x e (ud l 2) ∧ uD x a (ud j 3) = uD x e (ud l 3) ∧ uD x a (ud j 4) = uD x e (ud l 4) ∧ uD x a (ud j 5) = uD x e (ud l 5) then … else 0) = ∑ j ∈ range 7, ∑ l ∈ range 7, if ∀ i < 6, uD x a (ud j i) = uD x e (ud l i) then usg (j + l) * uh w (uD x a j) (uD x e l) else 0 -/ exact sum_congr rfl fun j _ => sum_congr rfl fun l _ => if_congr (fa6 fun i => uD x a (ud j i) = uD x e (ud l i)) rfl rfl
theorem uf_e (w x a e j k l o) : uf w x a e j k l o = if ∀ i < 5, uD x a (ud j (ud k i)) = uD x e (ud l (ud o i)) then
    usg (j + l + (k + o)) * ug w (uD x a j) (uD x e l) (uD x a (ud j k)) (uD x e (ud l o)) else 0 := by
  unfold uf; exact if_congr (fa5 fun i => uD x a (ud j (ud k i)) = uD x e (ud l (ud o i))) rfl rfl
theorem um_le : um x a e j ≤ 1 := by unfold um ums; /-> ⊢ (if uD x a j ≠ uD x e 0 ∧ uD x a j ≠ uD x e 1 ∧ uD x a j ≠ uD x e 2 ∧ uD x a j ≠ uD x e 3 ∧ uD x a j ≠ uD x e 4 ∧ uD x a j ≠ uD x e 5 ∧ uD x a j ≠ uD x e 6 then 1 else 0) ≤ 1 -/ split_ifs <;> simp
theorem um_zero {n} {f g : ℕ → ℕ} (h : ∀ i < n, uD x a (f i) = uD x e (g i)) (hg : ∀ i < n, g i < 7) : ∑ i ∈ range n, um x a e (f i) = 0 :=
  sum_eq_zero fun i hi => (ums_e x (uD x a (f i)) e).trans <| if_neg fun q => q _ (hg i (mem_range.1 hi)) (h i (mem_range.1 hi))
theorem ut2 (hj : j < 7) (hk : k < 6) (h : ∀ i < 5, uD x a (ud j (ud k i)) = uD x e (ud l (ud o i))) :
    ut x a e = um x a e j + um x a e (ud j k) := by
  rw [ut, sum_ud hj, sum_ud hk, um_zero h fun _ h => ud_lt (ud_lt h), add_zero]
theorem gd {c : Prop} [Decidable c] {s t : ℝ} (h : c → t = 0) (e : s = t) : (if c then 0 else s) = t := by
  split_ifs with q; exacts [(h q).symm, e]
theorem sz {n} {f : ℕ → ℝ} (h : ∀ i < n, f i = 0) : ∑ i ∈ range n, f i = 0 := sum_eq_zero fun i hi => h i (mem_range.1 hi)
theorem ue_far {c w} (h : 2 < ut x a e) : ue c w x a e = 0 := by
  have : ue2 w x a e = 0 := sz fun j _ => if_pos (by have := @um_le x a e j; /-> j : ℕ;  x✝ : j < 7;  this : um x a e j ≤ 1  ⊢ um x a e j + 1 < ut x a e -/ omega)
  rw [ue, this, if_pos (by omega)]; /-> ⊢ 0 + 0 / 2 = 0 -/ simp
theorem ue_eq (ha : Srt M 7 (uD x a)) (he : Srt M 7 (uD x e)) (c w) :
    ue c w x a e = EL M c (uh w) (ug w) (kt 7 (uD x a)) (kt 7 (uD x e)) := by
  simp only [EL, LinearMap.add_apply, LinearMap.smul_apply, smul_eq_mul, AB_kt ha he, AB_kt (ha.del _) (he.del _),
    dot_kt ha he, dot_kt (ha.del _) (he.del _), dot_kt ((ha.del _).del _) ((he.del _).del _), ue, div_eq_inv_mul]
  refine congrArg₂ _ (gd (fun h => ?_) ?_) (congrArg _ ?_)
  --> h : 1 < ut x a e
  --> ⊢ (c * if ∀ i < 7, uD x a i = uD x e i then 1 else 0) + ∑ x_1 ∈ range (6 + 1), ∑ x_2 ∈ range (6 + 1), usg (x_1 + x_2) * (uh w (uD x a x_1) (uD x e x_2) * if ∀ i < 6, uD x a (ud x_1 i) = uD x e (ud x_2 i) then 1 else 0) = 0
  · rw [if_neg, sz fun j hj => sz fun l _ => ?_]; /-> ⊢ c * 0 + 0 = 0 -/ simp
    --> j : ℕ;  hj : j < 6 + 1;  l : ℕ;  x✝ : l < 6 + 1
    --> ⊢ usg (j + l) * (uh w (uD x a j) (uD x e l) * if ∀ i < 6, uD x a (ud j i) = uD x e (ud l i) then 1 else 0) = 0
    · rw [if_neg fun q => ?_]; /-> ⊢ usg (j + l) * (uh w (uD x a j) (uD x e l) * 0) = 0 -/ simp
      --> q : ∀ i < 6, uD x a (ud j i) = uD x e (ud l i)  ⊢ False
      rw [ut, sum_ud hj, um_zero q fun _ => ud_lt] at h; /-> h : 1 < um x a e j + 0 -/ exact h.not_ge um_le
    --> ⊢ ¬∀ i < 7, uD x a i = uD x e i
    · intro q; rw [ut, um_zero (f := fun i => i) q fun _ => id] at h; /-> h : 1 < 0;  q : ∀ i < 7, uD x a i = uD x e i  ⊢ False -/ simp at h
  --> ⊢ c * ue0 x a e + ue1 w x a e = (c * if ∀ i < 7, uD x a i = uD x e i then 1 else 0) + ∑ x_1 ∈ range (6 + 1), ∑ x_2 ∈ range (6 + 1), usg (x_1 + x_2) * (uh w (uD x a x_1) (uD x e x_2) * if ∀ i < 6, uD x a (ud x_1 i) = uD x e (ud x_2 i) then 1 else 0)
  · simp only [ue0_e, ue1_e, Nat.cast_ite, Nat.cast_one, Nat.cast_zero, mul_ite, mul_one, mul_zero]
  --> ⊢ ue2 w x a e = ∑ x_1 ∈ range (6 + 1), ∑ x_2 ∈ range (6 + 1), usg (x_1 + x_2) * ∑ x_3 ∈ range (5 + 1), ∑ x_4 ∈ range (5 + 1), usg (x_3 + x_4) * (ug w (uD x a x_1) (uD x e x_2) (uD x a (ud x_1 x_3)) (uD x e (ud x_2 x_4)) * if ∀ i < 5, uD x a (ud x_1 (ud x_3 i)) = uD x e (ud x_2 (ud x_4 i)) then 1 else 0)
  have z {j k l o} (hj : j < 7) (hk : k < 6) (hl : l < 7) (ho : o < 6)
      (h : um x a e j + 1 < ut x a e ∨ um x a e j + um x a e (ud j k) < ut x a e ∨ um x e a l + 1 < ut x e a) : uf w x a e j k l o = 0 :=
    (uf_e w x a e j k l o).trans <| if_neg fun q => by
      --> j k l o : ℕ;  hj : j < 7;  hk : k < 6;  hl : l < 7;  ho : o < 6
      --> h : um x a e j + 1 < ut x a e ∨ um x a e j + um x a e (ud j k) < ut x a e ∨ um x e a l + 1 < ut x e a
      --> q : ∀ i < 5, uD x a (ud j (ud k i)) = uD x e (ud l (ud o i))  ⊢ False
      have := ut2 hj hk q; have := ut2 hl ho fun i hi => (q i hi).symm
      --> this✝ : ut x a e = um x a e j + um x a e (ud j k);  this : ut x e a = um x e a l + um x e a (ud l o)
      have := @um_le x a e (ud j k); have := @um_le x e a (ud l o); /-> this✝ : um x a e (ud j k) ≤ 1;  this : um x e a (ud l o) ≤ 1 -/ omega
  refine sc' fun j hj => Eq.trans (b := ∑ k ∈ range 6, ∑ l ∈ range 7, ∑ o ∈ range 6, uf w x a e j k l o) ?_ ?_
  --> j : ℕ;  hj : j < 7
  --> ⊢ (if um x a e j + 1 < ut x a e then 0 else ∑ k ∈ range 6, if um x a e j + um x a e (ud j k) < ut x a e then 0 else ∑ l ∈ range 7, if um x e a l + 1 < ut x e a then 0 else ∑ o ∈ range 6, uf w x a e j k l o) = ∑ k ∈ range 6, ∑ l ∈ range 7, ∑ o ∈ range 6, uf w x a e j k l o
  · exact gd (fun h => sz fun k hk => sz fun l hl => sz fun o ho => z hj hk hl ho (.inl h)) (sc' fun k hk =>
      gd (fun h => sz fun l hl => sz fun o ho => z hj hk hl ho (.inr (.inl h))) (sc' fun l hl =>
      gd (fun h => sz fun o ho => z hj hk hl ho (.inr (.inr h))) rfl))
  --> j : ℕ;  hj : j < 7
  --> ⊢ ∑ k ∈ range 6, ∑ l ∈ range 7, ∑ o ∈ range 6, uf w x a e j k l o = ∑ x_1 ∈ range (6 + 1), usg (j + x_1) * ∑ x_2 ∈ range (5 + 1), ∑ x_3 ∈ range (5 + 1), usg (x_2 + x_3) * (ug w (uD x a j) (uD x e x_1) (uD x a (ud j x_2)) (uD x e (ud x_1 x_3)) * if ∀ i < 5, uD x a (ud j (ud x_2 i)) = uD x e (ud x_1 (ud x_3 i)) then 1 else 0)
  rw [sum_comm]; /-> ⊢ ∑ y ∈ range 7, ∑ x_1 ∈ range 6, ∑ o ∈ range 6, uf w x a e j x_1 y o = … -/ simp only [uf_e, mul_sum, mul_ite, mul_one, mul_zero, usg, pow_add, mul_assoc]
def uP (x : ℕ) : Vec := lc uN (uc x) fun d => kt 7 (uD x d)
theorem uq_eq (s : ∀ d < uN, Srt M 7 (uD x d)) {c w} (sy : ∀ u v, EL M c (uh w) (ug w) u v = EL M c (uh w) (ug w) v u) :
    uq c w x = EL M c (uh w) (ug w) (uP x) (uP x) := by
  have g (a e) : (if 2 < ut x a e then 0 else ue c w x a e * uc x e) = uc x e * ue c w x a e :=
    gd (fun h => by rw [ue_far h, mul_zero]) (mul_comm ..)
  simp only [uq, g, uP]
  --> ⊢ ∑ x_1 ∈ range uN, uc x x_1 * (ue c w x x_1 x_1 * uc x x_1 + 2 * ∑ x_2 ∈ range x_1, uc x x_2 * ue c w x x_1 x_2) = ((EL M c (uh w) (ug w)) (lc uN (uc x) fun d => kt 7 (uD x d))) (lc uN (uc x) fun d => kt 7 (uD x d))
  generalize uN = N at s
  --> N : ℕ;  s : ∀ d < N, Srt M 7 (uD x d)
  --> ⊢ ∑ x_1 ∈ range N, … = ((EL M c (uh w) (ug w)) (lc N (uc x) fun d => kt 7 (uD x d))) (lc N (uc x) fun d => kt 7 (uD x d))
  induction N with
  --> s : ∀ d < 0, Srt M 7 (uD x d)
  --> ⊢ ∑ x_1 ∈ range 0, … = ((EL M c (uh w) (ug w)) (lc 0 (uc x) fun d => kt 7 (uD x d))) (lc 0 (uc x) fun d => kt 7 (uD x d))
  | zero => simp [lc]
  | succ N ih =>
    --> ih : (∀ d < N, Srt M 7 (uD x d)) → ∑ x_1 ∈ range N, uc x x_1 * (ue c w x x_1 x_1 * uc x x_1 + 2 * ∑ x_2 ∈ range x_1, uc x x_2 * ue c w x x_1 x_2) = ((EL M c (uh w) (ug w)) (lc N (uc x) fun d => kt 7 (uD x d))) (lc N (uc x) fun d => kt 7 (uD x d))
    --> s : ∀ d < N + 1, Srt M 7 (uD x d)
    --> ⊢ ∑ x_1 ∈ range (N + 1), … = ((EL M c (uh w) (ug w)) (lc (N + 1) (uc x) fun d => kt 7 (uD x d))) (lc (N + 1) (uc x) fun d => kt 7 (uD x d))
    rw [sum_range_succ, ih fun d h => s d (by omega), ue_eq (s N (by simp)) (s N (by simp)),
      sc' fun e h => by rw [ue_eq (s N (by simp)) (s e (by omega))], lc_r]
    --> ⊢ ((EL M c (uh w) (ug w)) (lc N (uc x) fun d => kt 7 (uD x d))) (lc N (uc x) fun d => kt 7 (uD x d)) + uc x N * (((EL M c (uh w) (ug w)) (kt 7 (uD x N))) (kt 7 (uD x N)) * uc x N + 2 * ((EL M c (uh w) (ug w)) (kt 7 (uD x N))) (lc N (uc x) fun i => kt 7 (uD x i))) = …
    simp only [lc, sum_range_succ, map_add, map_smul, LinearMap.add_apply, LinearMap.smul_apply, smul_eq_mul]
    rw [sy (∑ _ ∈ _, _) (kt _ _)]; ring
end
theorem raise_zero {m M} (hM : M = m + m) {Ψ} {h1 : ℕ → ℕ → ℝ} {h2 : ℕ → ℕ → ℕ → ℕ → ℝ} (e1 : ∀ p q, h1 p q = if p = q then if m ≤ p then (1:ℝ) else 0 else 0)
    (e2 : ∀ p q r s, h2 p q r s = if m ≤ p then if m ≤ q then if r = q - m then if s = p - m then (-2:ℝ) else 0 else 0 else 0 else 0) (h : EL M 0 h1 h2 Ψ Ψ ≤ 0) (u) :
    ∑ q ∈ range m, dot M (cre (m + q) (ann q u)) Ψ = 0 := by
  obtain rfl := funext₂ e1
  --> e1 : ∀ (p q : ℕ), (fun a b => if a = b then if m ≤ a then 1 else 0 else 0) p q = …
  --> h : ((EL M 0 (fun a b => if a = b then if m ≤ a then 1 else 0 else 0) h2) Ψ) Ψ ≤ 0
  obtain rfl := funext₂ fun p q => funext₂ (e2 p q)
  --> e2 : ∀ (p q r s : ℕ), (fun p q a b => if m ≤ p then if m ≤ q then if a = q - m then if b = p - m then -2 else 0 else 0 else 0 else 0) p q r s = …
  --> h : ((EL M 0 … fun p q a b => if m ≤ p then if m ≤ q then if a = q - m then if b = p - m then -2 else 0 else 0 else 0 else 0) Ψ) Ψ ≤ 0
  clear e1 e2
  have sh (f : ℕ → ℝ) : ∑ p ∈ range M, (if m ≤ p then f p else 0) = ∑ p ∈ range m, f (m + p) := by
    rw [hM, sum_range_add, sz fun p h => if_neg (by omega)]; /-> ⊢ (0 + ∑ x ∈ range m, if m ≤ m + x then f (m + x) else 0) = ∑ p ∈ range m, f (m + p) -/ simp
  obtain ⟨v, hv⟩ : ∃ v, v = ∑ q ∈ range m, cre q (ann (m + q) Ψ) := ⟨_, rfl⟩
  have z : dot M v v ≤ 0 := by
    refine le_of_eq_of_le ?_ h
    --> ⊢ ((dot M) v) v = ((EL M 0 (fun a b => if a = b then if m ≤ a then 1 else 0 else 0) fun p q a b => if m ≤ p then if m ≤ q then if a = q - m then if b = p - m then -2 else 0 else 0 else 0 else 0) Ψ) Ψ
    simp only [EL_eq, ite_mul, zero_mul, zero_add, sum_ite_irrel, sum_const_zero, sum_ite_eq, sum_ite_eq', sum_ite_mem, inter_self, sh,
      sum_div, ← sum_add_distrib, Nat.add_sub_cancel_left]
    --> ⊢ ((dot M) v) v = ∑ p ∈ range m, 1 * ((dot M) ((ann (m + p)) Ψ)) ((ann (m + p)) Ψ) + ∑ x ∈ range m ∩ range M, ∑ i ∈ range m ∩ range M, -2 * ((dot M) ((ann i) ((ann (m + x)) Ψ))) ((ann x) ((ann (m + i)) Ψ)) / 2
    nth_rw 1 [hv]; rw [map_sum (dot M), LinearMap.sum_apply, inter_eq_left.2 (range_mono (show m ≤ M by omega)), ← sum_add_distrib]; refine sc' fun p hp => ?_
    --> p : ℕ;  hp : p < m
    --> ⊢ ((dot M) ((cre p) ((ann (m + p)) Ψ))) v = … + ∑ i ∈ range m, -2 * ((dot M) ((ann i) ((ann (m + p)) Ψ))) ((ann p) ((ann (m + i)) Ψ)) / 2
    rw [dot_cre (by omega), hv]
    --> ⊢ ((dot M) ((ann (m + p)) Ψ)) ((ann p) (∑ q ∈ range m, (cre q) ((ann (m + q)) Ψ))) = …
    simp only [map_sum, ann_cre, map_sub, sum_sub_distrib, apply_ite (dot M _), map_zero, sum_ite_eq, mem_range, hp, if_true, one_mul]
    --> ⊢ … - ∑ x ∈ range m, ((dot M) ((ann (m + p)) Ψ)) ((cre x) ((ann p) ((ann (m + x)) Ψ))) = ((dot M) ((ann (m + p)) Ψ)) ((ann (m + p)) Ψ) + …
    rw [sub_eq_add_neg, ← sum_neg_distrib, add_right_inj]; refine sc' fun q hq => ?_
    --> q : ℕ;  hq : q < m
    --> ⊢ -((dot M) ((ann (m + p)) Ψ)) ((cre q) ((ann p) ((ann (m + q)) Ψ))) = -2 * ((dot M) ((ann q) ((ann (m + p)) Ψ))) ((ann p) ((ann (m + q)) Ψ)) / 2
    rw [dot_comm, dot_cre (by omega), dot_comm]; /-> ⊢ -… = -2 * ((dot M) ((ann q) ((ann (m + p)) Ψ))) ((ann p) ((ann (m + q)) Ψ)) / 2 -/ ring
  have z' : dot M v u = 0 := by
    rw [dot_apply] at z ⊢
    --> z : ∑ A ∈ (range M).powerset, v A * v A ≤ 0  ⊢ ∑ A ∈ (range M).powerset, v A * u A = 0
    have := (sum_eq_zero_iff_of_nonneg fun A _ => mul_self_nonneg (v A)).1 (z.antisymm (sum_nonneg fun A _ => mul_self_nonneg _))
    --> this : ∀ i ∈ (range M).powerset, v i * v i = 0
    exact sum_eq_zero fun A h => by rw [mul_self_eq_zero.1 (this A h), zero_mul]
  rw [← z', hv, map_sum (dot M), LinearMap.sum_apply]
  --> ⊢ … = ∑ d ∈ range m, ((dot M) ((cre d) ((ann (m + d)) Ψ))) u
  exact sc' fun q hq => by rw [dot_cre (by omega), dot_cre (by omega), dot_comm]
section
variable {N K up : ℕ} {c : ℕ → ℝ} {a : ℕ → Fin N → ℕ} (φ : ℕ → Space → ℝ)
theorem det_tensor {M} (hM : 128 ≤ M) (σ : Fin N → ℕ) (hσ : ∀ i, σ i < 2) (a : Fin N → ℕ) (x : Config N) :
    (Matrix.of fun i k => if a k / 64 = σ i then φ (a k % 64) (x i) else 0).det =
    ∑ p ∈ Fintype.piFinset fun _ => range 64, (∏ i, φ (p i) (x i)) * dot M (ket fun i => 64 * σ i + p i) (ket a) := by
  have := (Matrix.detRowAlternating (n := Fin N) (R := ℝ)).toMultilinearMap.map_sum_finset
    (fun i p => φ p (x i) • fun k => if 64 * σ i + p = a k then (1:ℝ) else 0) fun _ => range 64
  --> this : (↑Matrix.detRowAlternating fun i => ∑ j ∈ range 64, φ j (x i) • fun k => if 64 * σ i + j = a k then 1 else 0) = ∑ r ∈ Fintype.piFinset fun x => range 64, ↑Matrix.detRowAlternating fun i => φ (r i) (x i) • fun k => if 64 * σ i + r i = a k then 1 else 0
  refine Eq.trans (congrArg Matrix.det ?_) (this.trans (sum_congr rfl fun p hp => ?_))
  --> ⊢ … = fun i => ∑ j ∈ range 64, φ j (x i) • fun k => if 64 * σ i + j = a k then 1 else 0
  · ext i k; simp only [Matrix.of_apply, Finset.sum_apply, Pi.smul_apply, smul_eq_mul, mul_ite, mul_one, mul_zero]
    --> i k : Fin N
    --> ⊢ (if a k / 64 = σ i then φ (a k % 64) (x i) else 0) = ∑ x_1 ∈ range 64, if 64 * σ i + x_1 = a k then φ x_1 (x i) else 0
    rw [sum_eq_single_of_mem (a k % 64) (mem_range.2 (by omega)) fun p h _ => if_neg (by have := mem_range.1 h; /-> p : ℕ;  h : p ∈ range 64;  x✝ : p ≠ a k % 64;  this : p < 64  ⊢ ¬64 * σ i + p = a k -/ omega)]
    --> ⊢ … = if 64 * σ i + a k % 64 = a k then φ (a k % 64) (x i) else 0
    exact if_congr (by omega) rfl rfl
  --> p : Fin N → ℕ;  hp : p ∈ Fintype.piFinset fun x => range 64
  --> ⊢ (↑Matrix.detRowAlternating fun i => φ (p i) (x i) • fun k => if 64 * σ i + p i = a k then 1 else 0) = …
  · rw [MultilinearMap.map_smul_univ, dot_ket fun i => by have := hσ i; have := mem_range.1 (Fintype.mem_piFinset.1 hp i); omega]; /-> ⊢ ((∏ i, φ (p i) (x i)) • ↑Matrix.detRowAlternating fun i k => …) = (∏ i, φ (p i) (x i)) * (agree (fun i => 64 * σ i + p i) a).det -/ rfl
theorem pure_spin {M} (hM : 128 ≤ M) (L : ∀ d < K, Lists M up (· / 64) (a d))
    (h : ∀ u, ∑ q ∈ range 64, dot M (cre (64 + q) (ann q u)) (lc K c fun d => ket (a d)) = 0) :
    PureSpin up fun x => ∑ d ∈ range K, c d * slater up (fun i => φ (a d i % 64)) x := by
  intro j hj x
  --> j : Fin N;  hj : up ≤ ↑j;  x : Fin N → Space
  --> ⊢ (fun x => …) x = ∑ i with ↑i < up, (fun x => ∑ d ∈ range K, c d * slater up (fun i => φ (a d i % 64)) x) (x ∘ ⇑(Equiv.swap i j))
  obtain ⟨F, hF⟩ : ∃ F : (Fin N → ℕ) → Config N → ℝ, ∀ σ x, F σ x = ∑ d ∈ range K, c d *
    (Matrix.of fun i k => if a d k / 64 = σ i then φ (a d k % 64) (x i) else 0).det := ⟨_, fun _ _ => rfl⟩
  have t (σ) (hσ : ∀ i, σ i < 2) : F σ x = ∑ p ∈ Fintype.piFinset fun _ => range 64,
      (∏ i, φ (p i) (x i)) * dot M (ket fun i => 64 * σ i + p i) (lc K c fun d => ket (a d)) := by
    simp only [hF, det_tensor φ hM σ hσ, ← lc_r, mul_sum]
    --> ⊢ ∑ x_1 ∈ range K, ∑ i ∈ Fintype.piFinset fun x => range 64, c x_1 * ((∏ i_1, φ (i i_1) (x i_1)) * ((dot M) (ket fun i_1 => 64 * σ i_1 + i i_1)) (ket (a x_1))) = ∑ x_1 ∈ Fintype.piFinset fun x => range 64, ∑ i ∈ range K, (∏ i, φ (x_1 i) (x i)) * (c i * ((dot M) (ket fun i => 64 * σ i + x_1 i)) (ket (a i)))
    rw [sum_comm]; /-> ⊢ ∑ y ∈ Fintype.piFinset fun x => range 64, ∑ x_1 ∈ range K, c x_1 * ((∏ i, φ (y i) (x i)) * ((dot M) (ket fun i => 64 * σ i + y i)) (ket (a x_1))) = … -/ exact sum_congr rfl fun _ _ => sc fun _ => by ring
  --> t : ∀ (σ : Fin N → ℕ), (∀ (i : Fin N), σ i < 2) → F σ x = ∑ p ∈ Fintype.piFinset fun x => range 64, (∏ i, φ (p i) (x i)) * ((dot M) (ket fun i => 64 * σ i + p i)) (lc K c fun d => ket (a d))
  have z (τ : Fin N → ℕ) (hτ : ∀ i, τ i < 2) : ∑ i with τ i = 0, F (Function.update τ i 1) x = 0 := by
    rw [sum_congr rfl fun i _ => t _ fun k => by rw [Function.update_apply]; have := hτ k; split_ifs <;> omega, sum_comm]
    --> ⊢ ∑ y ∈ Fintype.piFinset fun x => range 64, ∑ x_1 with τ x_1 = 0, (∏ i, φ (y i) (x i)) * ((dot M) (ket fun i => 64 * Function.update τ x_1 1 i + y i)) (lc K c fun d => ket (a d)) = 0
    refine sum_eq_zero fun p hp => ?_
    --> p : Fin N → ℕ;  hp : p ∈ Fintype.piFinset fun x => range 64
    --> ⊢ ∑ x_1 with τ x_1 = 0, (∏ i, φ (p i) (x i)) * ((dot M) (ket fun i => 64 * Function.update τ x_1 1 i + p i)) (lc K c fun d => ket (a d)) = 0
    rw [← mul_sum]; refine mul_eq_zero_of_right _ (Eq.trans ?_ (h (ket fun i => 64 * τ i + p i)))
    --> ⊢ ∑ i with τ i = 0, ((dot M) (ket fun i_1 => 64 * Function.update τ i 1 i_1 + p i_1)) (lc K c fun d => ket (a d)) = ∑ q ∈ range 64, ((dot M) ((cre (64 + q)) ((ann q) (ket fun i => 64 * τ i + p i)))) (lc K c fun d => ket (a d))
    rw [← LinearMap.sum_apply, ← LinearMap.sum_apply, ← map_sum (dot M), ← map_sum (dot M)]; simp only [cre_ann_ket]
    --> ⊢ ((dot M) (∑ x with τ x = 0, ket fun i => 64 * Function.update τ x 1 i + p i)) (lc K c fun d => ket (a d)) = ((dot M) (∑ x ∈ range 64, ∑ i, if x = 64 * τ i + p i then ket (Function.update (fun i => 64 * τ i + p i) i (64 + x)) else 0)) (lc K c fun d => ket (a d))
    rw [sum_comm, sum_filter]; refine congrArg (dot M · _) (sum_congr rfl fun i _ => ?_)
    --> i : Fin N;  x✝ : i ∈ univ
    --> ⊢ (if τ i = 0 then ket fun i_1 => 64 * Function.update τ i 1 i_1 + p i_1 else 0) = ∑ x ∈ range 64, …
    have := mem_range.1 (Fintype.mem_piFinset.1 hp i)
    --> this : p i < 64
    rw [sum_ite_eq']; refine if_ctx_congr (by rw [mem_range]; omega) (fun q => congrArg _ (funext fun k => ?_)) fun _ => rfl
    --> q : 64 * τ i + p i ∈ range 64;  k : Fin N
    --> ⊢ 64 * Function.update τ i 1 k + p k = Function.update (fun i => 64 * τ i + p i) i (64 + (64 * τ i + p i)) k
    rw [mem_range] at q; simp only [Function.update_apply]; split_ifs with e; subst e; omega; /-> q : 64 * τ i + p i < 64;  e : ¬k = i  ⊢ 64 * τ k + p k = 64 * τ k + p k -/ rfl
  let σ (i : Fin N) : ℕ := if i.val < up then 0 else 1
  have e (x) : ∑ d ∈ range K, c d * slater up (fun i => φ (a d i % 64)) x = F σ x / √(Slater.count N up) := by
    rw [hF, sum_div]; refine sc' fun d hd => ?_
    --> d : ℕ;  hd : d < K
    --> ⊢ … = c d * (Matrix.of fun i k => if a d k / 64 = σ i then φ (a d k % 64) (x i) else 0).det / √(Slater.count N up)
    rw [slater, mul_div_assoc]; refine congrArg (fun M : Matrix (Fin N) (Fin N) ℝ => c d * (M.det / √(Slater.count N up))) ?_; ext i k
    --> i k : Fin N
    --> ⊢ Matrix.of (fun i k => sameSpin up i k * φ (a d k % 64) (x i)) i k = Matrix.of (fun i k => …) i k
    have := (L d hd).2 k
    --> this : (fun x => x / 64) (a d k) = if ↑k < up then 0 else 1
    simp only at this
    --> this : a d k / 64 = if ↑k < up then 0 else 1
    by_cases p : i.val < up <;> by_cases q : k.val < up <;> simp [this, σ, sameSpin, p, q]
  have hj' : ¬ j.val < up := by omega
  simp only [e, ← sum_div]; refine congrArg (fun t : ℝ => t / √(Slater.count N up)) ?_
  --> ⊢ F σ x = ∑ i with ↑i < up, F σ (x ∘ ⇑(Equiv.swap i j))
  have := z (Function.update σ j 0) fun i => by simp only [Function.update_apply, σ]; /-> i : Fin N  ⊢ (if i = j then 0 else if ↑i < up then 0 else 1) < 2 -/ split_ifs <;> simp
  --> this : ∑ i with Function.update σ j 0 i = 0, F (Function.update (Function.update σ j 0) i 1) x = 0
  rw [show (univ.filter fun i => Function.update σ j 0 i = 0) = insert j (univ.filter fun i : Fin N => i.val < up) by
    ext i; by_cases q : i = j <;> simp [q, σ], sum_insert (by simpa using hj), Function.update_idem,
    Function.update_eq_self_iff.2 (by simp [σ, hj']), add_eq_zero_iff_eq_neg, ← sum_neg_distrib] at this
  --> this : F σ x = ∑ x_1 with ↑x_1 < up, -F (Function.update (Function.update σ j 0) x_1 1) x
  refine this.trans (sum_congr rfl fun i hi => ?_)
  --> i : Fin N;  hi : i ∈ {i | ↑i < up}
  --> ⊢ -F (Function.update (Function.update σ j 0) i 1) x = F σ (x ∘ ⇑(Equiv.swap i j))
  have hi := (mem_filter.1 hi).2
  --> hi : ↑i < up
  have ne : i ≠ j := by rintro rfl; /-> hj : up ≤ ↑i;  hj' : ¬↑i < up;  this : F σ x = ∑ x_1 with ↑x_1 < up, -F (Function.update (Function.update σ i 0) x_1 1) x  ⊢ False -/ omega
  have s : Function.update (Function.update σ j 0) i 1 = σ ∘ Equiv.swap i j := by
    ext k; simp only [Function.update_apply, Function.comp, Equiv.swap_apply_def]; /-> k : Fin N  ⊢ (if k = i then 1 else if k = j then 0 else σ k) = σ (if k = i then j else if k = j then i else k) -/ split_ifs <;> simp [σ, hi, hj']
  rw [s, hF, hF, ← sum_neg_distrib]; refine sc fun d => ?_
  --> d : ℕ
  --> ⊢ -(c d * (Matrix.of fun i_1 k => if a d k / 64 = (σ ∘ ⇑(Equiv.swap i j)) i_1 then φ (a d k % 64) (x i_1) else 0).det) = c d * (Matrix.of fun i_1 k => if a d k / 64 = σ i_1 then φ (a d k % 64) ((x ∘ ⇑(Equiv.swap i j)) i_1) else 0).det
  have := Matrix.det_permute (Equiv.swap i j) (Matrix.of fun m k => if a d k / 64 = (σ ∘ Equiv.swap i j) m then φ (a d k % 64) (x m) else 0)
  --> this : ((Matrix.of fun m k => if a d k / 64 = (σ ∘ ⇑(Equiv.swap i j)) m then φ (a d k % 64) (x m) else 0).submatrix (⇑(Equiv.swap i j)) id).det = ↑↑(Equiv.Perm.sign (Equiv.swap i j)) * (Matrix.of fun m k => if a d k / 64 = (σ ∘ ⇑(Equiv.swap i j)) m then φ (a d k % 64) (x m) else 0).det
  rw [Equiv.Perm.sign_swap ne] at this; push_cast at this
  --> this : ((Matrix.of fun m k => if a d k / 64 = (σ ∘ ⇑(Equiv.swap i j)) m then φ (a d k % 64) (x m) else 0).submatrix (⇑(Equiv.swap i j)) id).det = -1 * (Matrix.of fun m k => if a d k / 64 = (σ ∘ ⇑(Equiv.swap i j)) m then φ (a d k % 64) (x m) else 0).det
  rw [← mul_neg, ← neg_one_mul, ← this]; refine congrArg (fun M : Matrix (Fin N) (Fin N) ℝ => c d * M.det) ?_; ext m k; /-> m k : Fin N  ⊢ (Matrix.of fun m k => if a d k / 64 = (σ ∘ ⇑(Equiv.swap i j)) m then φ (a d k % 64) (x m) else 0).submatrix (⇑(Equiv.swap i j)) id m k = Matrix.of (fun i_1 k => …) m k -/ simp
theorem ci_form {B c0 h g M sp b} (E : Elements (N := N) B c0 h g) (hb : SpinOrbitals M sp b) (L : ∀ d < K, Lists M up sp (a d)) :
    B (fun x => ∑ d ∈ range K, c d * slater up (fun i => b (a d i)) x) (fun x => ∑ d ∈ range K, c d * slater up (fun i => b (a d i)) x) =
    element M sp c0 (fun p q => h (b p) (b q)) (fun p q r s => g (b p * b q) (b r * b s)) (lc K c fun d => ket (a d)) (lc K c fun d => ket (a d)) := by
  have t (d) (hd : d ∈ range K) := trial_slater (up := up) fun i => hb.trial _ ((L d (mem_range.1 hd)).1 i)
  --> t : ∀ d ∈ range K, Trial (slater up fun i => b (a d i))
  rw [lc, element_sum, E.sums _ _ _ _ _ t t]
  --> ⊢ ∑ i ∈ range K, ∑ j ∈ range K, c i * B (slater up fun i_1 => b (a i i_1)) (slater up fun i => b (a j i)) * c j = ∑ i ∈ range K, ∑ j ∈ range K, c i * element M sp c0 (fun p q => h (b p) (b q)) … (ket (a i)) (ket (a j)) * c j
  exact sc' fun d hd => sc' fun e he => by rw [element_ket E hb (L d hd) (L e he)]
end
theorem EL_lt {M sp c0 E h g h' g' u} (H : EL M (-E) h' g' u u < 0) (eh : ∀ p q, h' p q = if sp p = sp q then h p q else 0)
    (eg : ∀ p q r s, g' p q r s = if sp p = sp q ∧ sp r = sp s then g p q r s else 0) :
    element M sp c0 h g u u < (c0 + E) * element M sp 1 (fun _ _ => 0) (fun _ _ _ _ => 0) u u := by
  simp only [EL_eq, eh, eg] at H
  --> H : -E * ((dot M) u) u + ∑ x ∈ range M, ∑ x_1 ∈ range M, (if sp x = sp x_1 then h x x_1 else 0) * ((dot M) ((ann x) u)) ((ann x_1) u) + (∑ x ∈ range M, ∑ x_1 ∈ range M, ∑ x_2 ∈ range M, ∑ x_3 ∈ range M, (if sp x = sp x_1 ∧ sp x_2 = sp x_3 then g x x_1 x_2 x_3 else 0) * ((dot M) ((ann x_2) ((ann x) u))) ((ann x_3) ((ann x_1) u))) / 2 < 0
  simp only [element, ite_self, zero_mul, sum_const_zero]
  --> ⊢ c0 * ((dot M) u) u + ∑ p ∈ range M, ∑ q ∈ range M, (if sp p = sp q then h p q else 0) * ((dot M) ((ann p) u)) ((ann q) u) + (∑ p ∈ range M, ∑ q ∈ range M, ∑ r ∈ range M, ∑ s ∈ range M, (if sp p = sp q ∧ sp r = sp s then g p q r s else 0) * ((dot M) ((ann r) ((ann p) u))) ((ann s) ((ann q) u))) / 2 < (c0 + E) * (1 * ((dot M) u) u + 0 + 0 / 2)
  linarith
theorem upper0 {N up nu E} {ψ : Config N → ℝ} (tr : Trial ψ) (pa : Pauli up ψ) (ps : PureSpin up ψ) (lt : (molecule N up nu).energy ψ < E * ∫ y, ψ y ^ 2) :
    Regular ((molecule N up nu).restrict fun ψ => PureSpin up ψ) ∧ ((molecule N up nu).restrict fun ψ => PureSpin up ψ).groundEnergy < E := by
  have pos : 0 < ∫ y, ψ y ^ 2 := by
    obtain ⟨y, hy⟩ : ∃ y, ψ y ≠ 0 := by
      by_contra! q; obtain rfl : ψ = fun _ => 0 := funext q
      --> tr : Trial fun x => 0;  pa : Pauli up fun x => 0;  ps : PureSpin up fun x => 0
      --> lt : ((molecule N up nu).energy fun x => 0) < E * ∫ (y : Config N), (fun x => 0) y ^ 2
      --> q : ∀ (y : Config N), (fun x => 0) y = 0  ⊢ False
      simp [Particles.energy, kinetic] at lt
    exact integral_pos_of_integrable_nonneg_nonzero (x := y) (tr.continuous.pow 2) (by fun_prop) (fun _ => sq_nonneg _) (by simpa)
  have ad := ((smoothable_pauli up).and (smoothable_spin up)).admits tr ⟨pa, ps⟩
  --> ad : Admits (fun ψ => Pauli up ψ ∧ ∀ (j : Fin N), up ≤ ↑j → ∀ (x : Config N), ψ x = ∑ i with ↑i < up, ψ (x ∘ ⇑(Equiv.swap i j))) ψ
  have r := (regular_molecule N up nu).restrict (P := fun ψ => PureSpin up ψ) ad pos fun t f g _ _ a b j hj y => by
    --> t : ℝ;  f g : Config N → ℝ;  x✝¹ : Test f;  x✝ : Test g;  a : PureSpin up f;  b : PureSpin up g
    --> j : Fin N;  hj : up ≤ ↑j;  y : Fin N → Space
    --> ⊢ (fun x => t * f x + g x) y = ∑ i with ↑i < up, (fun x => t * f x + g x) (y ∘ ⇑(Equiv.swap i j))
    simp only [sum_add_distrib, ← mul_sum, ← a j hj y, ← b j hj y]
  --> r : Regular ((molecule N up nu).restrict fun ψ => PureSpin up ψ)
  exact ⟨r, r.groundEnergy_lt ad lt⟩
theorem upper1 {N K up M nu E h' g'} {c : ℕ → ℝ} {a : ℕ → Fin N → ℕ} (φ : ℕ → O) (hM : 128 ≤ M) (L : ∀ d < K, Lists M up (· / 64) (a d))
    (ob : SpinOrbitals M (· / 64) fun p => (φ (p % 64)).f)
    (rz : ∀ u, ∑ q ∈ range 64, dot M (cre (64 + q) (ann q u)) (lc K c fun d => ket (a d)) = 0)
    (H : EL M (-E) h' g' (lc K c fun d => ket (a d)) (lc K c fun d => ket (a d)) < 0)
    (eh : ∀ p q, h' p q = if p / 64 = q / 64 then form₁ (fun y => -(nu.map fun n : ℝ × Space => n.1 / ‖y - n.2‖).sum) (φ (p % 64)).f (φ (q % 64)).f else 0)
    (eg : ∀ p q r s, g' p q r s = if p / 64 = q / 64 ∧ r / 64 = s / 64 then
      ∫ y, ∫ z, (φ (p % 64)).f y * (φ (q % 64)).f y * ((φ (r % 64)).f z * (φ (s % 64)).f z) / ‖y - z‖ else 0) :
    Regular ((molecule N up nu).restrict fun ψ => PureSpin up ψ) ∧ ((molecule N up nu).restrict fun ψ => PureSpin up ψ).groundEnergy < nuclearRepulsion nu + E := by
  refine upper0 ?_ ?_ (pure_spin (c := c) (fun p => (φ p).f) hM L rz) ?_
  --> ⊢ Trial fun x => ∑ d ∈ range K, c d * slater up (fun i => (φ (a d i % 64)).f) x
  · exact Trial.sum _ fun d _ => (trial_slater fun i => O.tr _).const_mul _
  --> ⊢ Pauli up fun x => ∑ d ∈ range K, c d * slater up (fun i => (φ (a d i % 64)).f) x
  · exact fun i j a b y => by simp only [pauli_slater _ i j a b, mul_neg, sum_neg_distrib]
  --> ⊢ ((molecule N up nu).energy fun x => ∑ d ∈ range K, c d * slater up (fun i => (φ (a d i % 64)).f) x) < (nuclearRepulsion nu + E) * ∫ (y : Config N), (∑ d ∈ range K, c d * slater up (fun i => (φ (a d i % 64)).f) y) ^ 2
  have e1 := ci_form (c := c) (elements_molecule N up nu) ob L
  have e2 := ci_form (c := c) elements_overlap ob L
  --> e2 : ∫ (x : Config N), (fun x => ∑ d ∈ range K, c d * slater up (fun i => (φ (a d i % 64)).f) x) x * (fun x => ∑ d ∈ range K, c d * slater up (fun i => (φ (a d i % 64)).f) x) x = element M (fun x => x / 64) 1 (fun p q => 0 (φ (p % 64)).f (φ (q % 64)).f) (fun p q r s => 0 ((φ (p % 64)).f * (φ (q % 64)).f) ((φ (r % 64)).f * (φ (s % 64)).f)) (lc K c fun d => ket (a d)) (lc K c fun d => ket (a d))
  simp only [sq]; rw [← form_self]
  --> ⊢ (form (molecule N up nu) (fun x => …) fun x => ∑ d ∈ range K, c d * slater up (fun i => (φ (a d i % 64)).f) x) < (nuclearRepulsion nu + E) * ∫ (y : Config N), … * ∑ d ∈ range K, c d * slater up (fun i => (φ (a d i % 64)).f) y
  exact e1.trans_lt ((EL_lt H eh eg).trans_eq (congrArg _ e2.symm))
theorem upper (h : Up.Facts) {x} (hx : x < 2) : Regular ((molecule 7 (4 + x) nuclei).restrict fun ψ => PureSpin (4 + x) ψ) ∧
    ((molecule 7 (4 + x) nuclei).restrict fun ψ => PureSpin (4 + x) ψ).groundEnergy < nuclearRepulsion nuclei + uup x := by
  obtain ⟨M, hM⟩ : ∃ M, 128 = M := ⟨_, rfl⟩
  have ob := uo_orb h
  --> ob : SpinOrbitals 128 (fun x => x / 64) fun p => (uO (p % 64)).f
  rw [hM] at ob
  --> ob : SpinOrbitals M (fun x => x / 64) fun p => (uO (p % 64)).f
  have md (p) : p % 64 < 64 := by omega
  have g (p q r s) := uT6_eq h (md p) (md q) (md r) (md s)
  --> g : ∀ (p q r s : ℕ), uT6 (uix (p % 64) (q % 64)) (uix (r % 64) (s % 64)) = ((EB (uO (r % 64)) (uO (s % 64))) (uO (p % 64))) (uO (q % 64))
  obtain ⟨-, -, -, h1, h2, h3, -⟩ := h
  --> h1 : ∀ x < 2, uq 0 1 x ≤ 0;  h2 : ∀ x < 2, uq (-uup x) 0 x < 0
  --> h3 : ∀ x < 2, ∀ d < uN, ∀ i < 7, (uD x d i / 64 = if i < 4 + x then 0 else 1) ∧ ∀ j < i, uD x d j < uD x d i
  have s (d) (hd : d < uN) : Srt M 7 (uD x d) := fun i hi => ⟨by have := (h3 x hx d hd i hi).1; split_ifs at this <;> omega, (h3 x hx d hd i hi).2⟩
  have L (d) (hd : d < uN) : Lists M (4 + x) (· / 64) fun i : Fin 7 => uD x d i := ⟨fun i => (s d hd i i.2).1, fun i => (h3 x hx d hd i i.2).1⟩
  replace h1 := h1 x hx; replace h2 := h2 x hx
  --> h1 : uq 0 1 x ≤ 0;  h2 : uq (-uup x) 0 x < 0
  rw [uq_eq s (EL_symm (fun p q => by clear * -; simp only [uh]; grind) fun p q r s => by clear * -; simp only [ug]; grind)] at h1
  --> h1 : ((EL M 0 (uh 1) (ug 1)) (uP x)) (uP x) ≤ 0
  rw [uq_eq s (EL_symm (fun p q => by simp only [uh, if_true, uH2_eq, ← form_HU]; /-> p q : ℕ  ⊢ (if p / 64 = q / 64 then form₁ (fun y => -(List.map (fun n => n.1 / ‖y - n.2‖) nuclei).sum) (uO (p % 64)).f (uO (q % 64)).f else 0) = if q / 64 = p / 64 then form₁ (fun y => -(List.map (fun n => n.1 / ‖y - n.2‖) nuclei).sum) (uO (q % 64)).f (uO (p % 64)).f else 0 -/ exact if_congr eq_comm form₁_comm rfl)
    fun p q r s => by simp only [ug, if_true, g]; exact if_congr (by omega) (by rw [EB_s, EB_u]) rfl)] at h2
  --> h2 : ((EL M (-uup x) (uh 0) (ug 0)) (uP x)) (uP x) < 0
  have rz := raise_zero (m := 64) (M := M) (Ψ := uP x) (h1 := uh 1) (h2 := ug 1) hM.symm (by simp [uh]) (by simp [ug]) h1
  --> rz : ∀ (u : Vec), ∑ q ∈ range 64, ((dot M) ((cre (64 + q)) ((ann q) u))) (uP x) = 0
  refine upper1 (c := uc x) uO hM.le L ob rz h2 (fun p q => ?_) fun p q r s => ?_
  --> p q : ℕ
  --> ⊢ uh 0 p q = if p / 64 = q / 64 then form₁ (fun y => -(List.map (fun n => n.1 / ‖y - n.2‖) nuclei).sum) (uO (p % 64)).f (uO (q % 64)).f else 0
  · simp only [uh, if_true, uH2_eq, form_HU]
  --> p q r s : ℕ
  --> ⊢ ug 0 p q r s = if p / 64 = q / 64 ∧ r / 64 = s / 64 then ∫ (y : Space) (z : Space), (uO (p % 64)).f y * (uO (q % 64)).f y * ((uO (r % 64)).f z * (uO (s % 64)).f z) / ‖y - z‖ else 0
  · simp only [ug, if_true, g, EB_eq]
end G
end
end

-- Module Main
def Main.Facts : Prop :=
  ((0.540651 : ℝ) ≤ ((((Numerics.«ylow» (1 : ℕ))) - ((7 : ℝ) * (0.60835 : ℝ))) - (Numerics.«uup» (0 : ℕ)))) ∧
  (((Numerics.«uup» (1 : ℕ)) - (((Numerics.«ylow» (0 : ℕ))) - ((7 : ℝ) * (0.60835 : ℝ)))) ≤ (0.896071 : ℝ)) ∧
  True
theorem Facts.Stu (h : _root_.Facts) : Stu.Facts :=
  ⟨h.1, h.2.1, h.2.2.1, trivial⟩
theorem Facts.One (h : _root_.Facts) : One.Facts :=
  ⟨h.2.2.2.1, h.2.2.2.2.1, trivial⟩
theorem Facts.Two (h : _root_.Facts) : Two.Facts :=
  ⟨h.2.2.2.2.2.1, h.2.2.2.2.2.2.1, trivial⟩
theorem Facts.Out (h : _root_.Facts) : Out.Facts := …  -- left out, as it's much like another proof
theorem Facts.Sdp (h : _root_.Facts) : Sdp.Facts := …  -- left out, as it's much like another proof
theorem Facts.Up (h : _root_.Facts) : Up.Facts := …  -- left out, as it's much like another proof
theorem Facts.Main (h : _root_.Facts) : Main.Facts := …  -- left out, as it's much like another proof
section
noncomputable section
namespace G
open Finset QM Real Numerics
theorem lower (h1 : Stu.Facts) (h2 : One.Facts) (h3 : Two.Facts) (h4 : Out.Facts) (h5 : Sdp.Facts) {x : ℕ} (hx : x < 2) {ψ}
    (hs : (molecule 7 (4 + x) nuclei).IsState ψ) : nuclearRepulsion nuclei - 7 * 0.60835 + ylow x ≤ (molecule 7 (4 + x) nuclei).energy ψ := by
  obtain ⟨H, _, _, Y, V, hn, st, e⟩ := exists_sys h1 h2 (by omega) hs
  --> H : Type;  w✝¹ : AddCommGroup H;  w✝ : Module ℝ H;  Y : Sys H;  V : ℝ
  --> hn : ∀ (t : ℕ), Y.Num t (↑(spinCount 7 (4 + x) t)) Y.Φ;  st : Star Y.rho V
  --> e : nuclearRepulsion nuclei - 7 * 0.60835 + ∑ s ∈ range 2, bf (Y.ga s) 843 843 Ff z z + V ≤ (molecule 7 (4 + x) nuclei).energy ψ
  have a := two_body Y h3 st
  --> a : bf Y.rho 900 900 wW0 vv vv + 2 * ∑ I ∈ range 18, (Y.rho (ff I)) (gg I) + ∑ j ∈ range 4, ∑ r ∈ range 464, (Y.rho (uo j ⊗ₜ[ℝ] xi j r)) (uo j ⊗ₜ[ℝ] xi j r) ≤ V
  have c0 : (spinCount 7 (4 + x) 0 : ℝ) = yn x 0 := by simp [spinCount, yn]
  have c1 : (spinCount 7 (4 + x) 1 : ℝ) = yn x 1 := by interval_cases x <;> norm_num [spinCount, yn]
  have b := outside Y h4 hx h3 hn (by rw [c0, c1]; /-> ⊢ yn x 0 + yn x 1 = 7 -/ norm_num [yn])
  have c := sdp Y h5 h4 hx fun t ht => by
    --> t : ℕ;  ht : t < 2  ⊢ Y.Num t (yn x t) Y.Φ
    interval_cases t
    --> ht : 0 < 2  ⊢ Y.Num 0 (yn x 0) Y.Φ
    · exact c0 ▸ hn 0
    --> ht : 1 < 2  ⊢ Y.Num 1 (yn x 1) Y.Φ
    · exact c1 ▸ hn 1
  --> c : ylow x ≤ -7 * oEP x + ∑ s ∈ range 2, (oc x s + bf (Y.ga s) 30 30 (oh x s) v v) + ∑ s ∈ range 2, ∑ t ∈ range 2, bf Y.B 900 900 (oW x s t) (Y.DD s t) (Y.DD s t) - ∑ s ∈ range 2, ∑ t ∈ range 2, ∑ j ∈ range 4, ohc x j s * Y.GD x j s t
  have d := c.trans (b.trans (add_le_add le_rfl a))
  --> d : ylow x ≤ ∑ s ∈ range 2, bf (Y.ga s) 843 843 Ff z z + V
  refine le_trans ?_ e
  --> ⊢ … ≤ nuclearRepulsion nuclei - 7 * 0.60835 + ∑ s ∈ range 2, bf (Y.ga s) 843 843 Ff z z + V
  rw [add_assoc]; /-> ⊢ nuclearRepulsion nuclei - 7 * 0.60835 + ylow x ≤ nuclearRepulsion nuclei - 7 * 0.60835 + (∑ s ∈ range 2, bf (Y.ga s) 843 843 Ff z z + V) -/ exact add_le_add le_rfl d
end G
end
theorem main : Facts → Claim (0.540651) ∧ ¬Claim (0.896071) := by
  intro h
  --> h : Facts
  have u0 := G.upper h.Up (x := 0) (by norm_num)
  --> u0 : QM.Regular ((molecule 7 (4 + 0) nuclei).restrict fun ψ => PureSpin (4 + 0) ψ) ∧ ((molecule 7 (4 + 0) nuclei).restrict fun ψ => PureSpin (4 + 0) ψ).groundEnergy < nuclearRepulsion nuclei + Numerics.uup 0
  have u1 := G.upper h.Up (x := 1) (by norm_num)
  --> u1 : QM.Regular ((molecule 7 (4 + 1) nuclei).restrict fun ψ => PureSpin (4 + 1) ψ) ∧ ((molecule 7 (4 + 1) nuclei).restrict fun ψ => PureSpin (4 + 1) ψ).groundEnergy < nuclearRepulsion nuclei + Numerics.uup 1
  have l0 : _ ≤ reference.groundEnergy := u0.1.le_groundEnergy_iff_states.2 fun ψ hs =>
    G.lower h.Stu h.One h.Two h.Out h.Sdp (x := 0) (by norm_num) ⟨hs.1, hs.2.1, hs.2.2.1.1, hs.2.2.2⟩
  --> l0 : nuclearRepulsion nuclei - 7 * 0.60835 + Numerics.ylow 0 ≤ reference.groundEnergy
  have l1 : _ ≤ states.groundEnergy := u1.1.le_groundEnergy_iff_states.2 fun ψ hs =>
    G.lower h.Stu h.One h.Two h.Out h.Sdp (x := 1) (by norm_num) ⟨hs.1, hs.2.1, hs.2.2.1.1, hs.2.2.2⟩
  --> l1 : nuclearRepulsion nuclei - 7 * 0.60835 + Numerics.ylow 1 ≤ states.groundEnergy
  have a : reference.groundEnergy < _ := u0.2
  --> a : reference.groundEnergy < nuclearRepulsion nuclei + Numerics.uup 0
  have b : states.groundEnergy < _ := u1.2
  --> b : states.groundEnergy < nuclearRepulsion nuclei + Numerics.uup 1
  have c := h.Main.1
  --> c : 0.540651 ≤ Numerics.ylow 1 - 7 * 0.60835 - Numerics.uup 0
  have d := h.Main.2.1
  --> d : Numerics.uup 1 - (Numerics.ylow 0 - 7 * 0.60835) ≤ 0.896071
  unfold Claim quantity
  --> ⊢ 0.540651 ≤ states.groundEnergy - reference.groundEnergy ∧ ¬0.896071 ≤ states.groundEnergy - reference.groundEnergy
  constructor
  --> ⊢ 0.540651 ≤ states.groundEnergy - reference.groundEnergy
  · linarith only [a, l1, c]
  --> ⊢ ¬0.896071 ≤ states.groundEnergy - reference.groundEnergy
  · intro e; /-> e : 0.896071 ≤ states.groundEnergy - reference.groundEnergy  ⊢ False -/ linarith only [b, l0, d, e]
end
```
